# Energy of the face-centred cubic cluster Ne₁₃: bounds proved in Lean

## Problem

I want rigorous lower and upper bounds on the ground-state energy of the face-centred cubic cluster Ne₁₃, in hartree. It has 130 electrons, whose total spin is free. The Hamiltonian is the nonrelativistic Coulomb one, with fixed point nuclei, and the energy includes their repulsion. The Lean file below gives their positions in bohr.

## Result

The exact value is between -1686.0879 and -1674.1319. The bounds differ by 0.71% of the size of the lower one.

## The claim in Lean 4

```lean
import Mathlib

open MeasureTheory

abbrev Space := EuclideanSpace ℝ (Fin 3)

/-- `N` quantum particles: their masses, their potential energy, and a condition on their wave function. -/
structure Particles (N : ℕ) where
  mass : Fin N → ℝ
  potential : (Fin N → Space) → ℝ
  Allowed : ((Fin N → Space) → ℝ) → Prop

def Particles.IsState {N : ℕ} (S : Particles N) (ψ : (Fin N → Space) → ℝ) : Prop :=
  ContDiff ℝ (⊤ : ℕ∞) ψ ∧ HasCompactSupport ψ ∧ S.Allowed ψ ∧ ∫ x, ψ x ^ 2 = 1

noncomputable def kinetic {N : ℕ} (mass : Fin N → ℝ) (ψ : (Fin N → Space) → ℝ)
    (x : Fin N → Space) : ℝ :=
  ∑ i, ∑ k, fderiv ℝ ψ x (Pi.single i (EuclideanSpace.single k 1)) ^ 2 / (2 * mass i)

noncomputable def Particles.energy {N : ℕ} (S : Particles N) (ψ : (Fin N → Space) → ℝ) : ℝ :=
  ∫ x, (kinetic S.mass ψ x + S.potential x * ψ x ^ 2)

noncomputable def Particles.groundEnergy {N : ℕ} (S : Particles N) : ℝ :=
  sInf (S.energy '' {ψ | S.IsState ψ})

/-- The Pauli principle for electrons, of which the first `up` have spin up and the rest spin down. -/
def Pauli {N : ℕ} (up : ℕ) (ψ : (Fin N → Space) → ℝ) : Prop :=
  ∀ i j : Fin N, i ≠ j → (i.val < up ↔ j.val < up) → ∀ x, ψ (x ∘ Equiv.swap i j) = -ψ x

/-- The Coulomb energy of electrons at `x`, among nuclei given as (charge, position). -/
noncomputable def coulomb {N : ℕ} (nuclei : List (ℝ × Space)) (x : Fin N → Space) : ℝ :=
  ∑ i, ((∑ j ∈ Finset.Iio i, 1 / ‖x i - x j‖) - (nuclei.map fun n => n.1 / ‖x i - n.2‖).sum)

/-- The Coulomb repulsion of the nuclei, with each pair counted once. -/
noncomputable def nuclearRepulsion : List (ℝ × Space) → ℝ
  | [] => 0
  | n :: rest => (rest.map fun m => n.1 * m.1 / ‖n.2 - m.2‖).sum + nuclearRepulsion rest

/-- `N` electrons, `up` of them with spin up, among fixed nuclei. -/
noncomputable def molecule (N up : ℕ) (nuclei : List (ℝ × Space)) : Particles N where
  mass _ := 1
  potential x := coulomb nuclei x + nuclearRepulsion nuclei
  Allowed := Pauli up

/-- The same particles, with a further condition on their wave function. -/
def Particles.restrict {N : ℕ} (S : Particles N) (P : ((Fin N → Space) → ℝ) → Prop) : Particles N :=
  { S with Allowed := fun ψ => S.Allowed ψ ∧ P ψ }

/-- The same particles, with `V` added to their potential energy. -/
def Particles.perturb {N : ℕ} (S : Particles N) (V : (Fin N → Space) → ℝ) : Particles N :=
  { S with potential := fun x => S.potential x + V x }

/-- The energy levels, by the min-max principle. They are counted from 0, with multiplicity. -/
noncomputable def Particles.level {N : ℕ} (S : Particles N) (k : ℕ) : ℝ :=
  sInf {E | ∃ ψ : Fin (k + 1) → (Fin N → Space) → ℝ, ∀ c : Fin (k + 1) → ℝ, ∑ a, c a ^ 2 = 1 →
    S.IsState (∑ a, c a • ψ a) ∧ S.energy (∑ a, c a • ψ a) ≤ E}

noncomputable def mean {N : ℕ} (f ψ : (Fin N → Space) → ℝ) : ℝ :=
  ∫ x, f x * ψ x ^ 2

/-- The value of `A` in the ground state, or its least value if there are several: the lower limit of
`A ψ` as the energy of `ψ` tends to the lowest. -/
noncomputable def Particles.groundValue {N : ℕ} (S : Particles N) (A : ((Fin N → Space) → ℝ) → ℝ) : ℝ :=
  sSup {a | ∃ ε > 0, ∀ ψ, S.IsState ψ → S.energy ψ ≤ S.groundEnergy + ε → a ≤ A ψ}

noncomputable def nuclei : List (ℝ × Space) :=
  [(10, !₂[0, 4.172, -4.172]), (10, !₂[4.172, 4.172, 0]), (10, !₂[-4.172, 4.172, 0]),
   (10, !₂[0, 4.172, 4.172]), (10, !₂[4.172, 0, -4.172]), (10, !₂[-4.172, 0, -4.172]),
   (10, !₂[0, -4.172, -4.172]), (10, !₂[4.172, 0, 4.172]), (10, !₂[4.172, -4.172, 0]),
   (10, !₂[0, 0, 0]), (10, !₂[-4.172, 0, 4.172]), (10, !₂[-4.172, -4.172, 0]),
   (10, !₂[0, -4.172, 4.172])]

noncomputable def quantity : ℝ :=
  (molecule 130 65 nuclei).groundEnergy

def Claim (bound : ℝ) : Prop :=
  bound ≤ quantity
```

## Numerical facts

These assertions were checked in ball arithmetic. The proof assumes them, as the proposition `Facts` about exact real numbers, with their definitions in the namespace `Numerics`. A body of `...` stands for an array in the certificate.

```python
bits = 768
def dfa(n: Nat) -> Real:
    return 1 if n == 0 else 0 if n == 1 else (real(n) - 1) * dfa(n - 2)
def dfb(n: Nat) -> Real:
    return 1 if n < 2 else (real(n) + 1) * dfb(n - 2)
@table(21, 21, 21)
def smom(i: Nat, j: Nat, k: Nat) -> Real:
    return 4 * pi * dfa(i) * dfa(j) * dfa(k) / dfb(i + j + k)
def ll(a: Nat) -> Nat:
    return 0 if a < 1 else 1 if a < 4 else 2 if a < 9 else 3 if a < 16 else 4 if a < 25 else 5
def ctr(a: Nat) -> Nat:
    return ll(a) * ll(a) + ll(a)
def ma(a: Nat) -> Nat:
    return (a - ctr(a)) + (ctr(a) - a)
def csn(n: Nat) -> Real:
    return 1 if n % 4 == 0 else -1 if n % 4 == 2 else 0
def lcf(m: Nat, j: Nat, k: Nat) -> Real:
    return csn(j - k) * factorial(2 * m + j + k) / (factorial((j - k) // 2) * factorial(m + (j + k) // 2) * factorial(k) * real(2) ** (m + j))
@table(36, 6, 6)
def ycf(a: Nat, k: Nat, u: Nat) -> Real:
    return sqrt((2 * real(ll(a)) + 1) * factorial(ll(a) - ma(a)) / (real(4 if a == ctr(a) else 2) * pi * factorial(ll(a) + ma(a)))) * (lcf(ma(a), ll(a) - ma(a), k) * (choose(ma(a), u) * csn((0 if ctr(a) <= a else 3) + (ma(a) - u))))
@table(36, 36, 11, 11, 11)
def ymom(a: Nat, c: Nat, i: Nat, j: Nat, k: Nat) -> Real:
    return sum(ycf(a, s, u) * ycf(c, t, v) * smom(u + v + i, (ma(a) - u) + (ma(c) - v) + j, s + t + k) for s in range(ll(a) - ma(a) + 1) for u in range(ma(a) + 1) for t in range(ll(c) - ma(c) + 1) for v in range(ma(c) + 1))
@table(11, 11, 11)
def trin(n: Nat, i: Nat, j: Nat) -> Real:
    return choose(n, i) * choose(i, j)
@table(36, 36, 36, 36, 11)
def BB(a: Nat, c: Nat, b: Nat, d: Nat, n: Nat) -> Real:
    return sum(trin(n, i, j) * ymom(b, d, j, i - j, n - i) * ymom(a, c, j, i - j, n - i) for i in range(n + 1) for j in range(i + 1))

rb = real(755) / 256
@table(201)
def rbp(n: Nat) -> Real:
    return rb ** n
@table(200)
def pm(n: Nat) -> Real:
    return rbp(n + 1) / (real(n) + 1)
def tmom(k: Nat) -> Real:
    return (1 + (-1) ** k) / (real(k) + 1)
def Hinv(n: Nat, m: Nat) -> Real: ...
assert all(sum(14549535 * (1 + (-1) ** (i + n)) / (real(i + n) + 1) * Hinv(n, m) for n in range(11)) == real(14549535 if i == m else 0) for i in range(11) for m in range(11))
@table(11, 26, 11, 26)
def Jc(n: Nat, e: Nat, i: Nat, j: Nat) -> Real:
    return sum(choose(n, i) * choose(e, j) * choose(i, k) * (-1) ** (n - i + k) / real(2) ** i * tmom(n - i + 2 * k + j) for k in range(i + 1))
@table(11, 26, 80)
def Jh(n: Nat, e: Nat, a: Nat) -> Real:
    return sum(Jc(n, e, i, j) / (real(a + (i + j)) + 3) for i in range(n + 1) for j in range(e + 1))

@table(13, 3)
def cN(a: Nat, k: Nat) -> Nat:
    return 2906255810029928317 // 3 ** (3 * a + k) % 3
def XN(a: Nat, k: Nat) -> Real:
    return 4.172 * (real(cN(a, k)) - 1)
def DN(a: Nat, b: Nat) -> Real:
    return sqrt(sum((XN(a, k) - XN(b, k)) ** 2 for k in range(3)))
assert all(a == b or 5.9 <= DN(a, b) for a in range(13) for b in range(13))
NR = sum(10 * 10 / DN(a, b) for a in range(13) for b in range(a))

def Lns() -> Nat: ...
def Lnp() -> Nat: ...
def Lne() -> Nat: ...
def Lls(p: Nat) -> Nat: ...
def Loff(p: Nat) -> Nat: ...
def Lsh(a: Nat) -> Nat: ...
def Lan(a: Nat) -> Nat: ...
def Lpid(p: Nat, q: Nat) -> Nat: ...
def Lpf(x: Nat) -> Nat: ...
def Lps(x: Nat) -> Nat: ...
def Lcin(p: Nat, k: Nat, w: Nat) -> Real: ...
def Lvin(k: Nat, w: Nat) -> Real: ...
LM = Loff(Lns())
assert Loff(0) == 0 and all(Loff(p + 1) == Loff(p) + (2 * Lls(p) + 1) for p in range(Lns()))
assert all(Lls(p) < 6 and Loff(p) + m < LM and Lsh(Loff(p) + m) == p and Lan(Loff(p) + m) == Lls(p) * Lls(p) + m for p in range(Lns()) for m in range(2 * Lls(p) + 1))
assert all(Lsh(a) < Lns() and Lan(a) < 36 and ll(Lan(a)) == Lls(Lsh(a)) for a in range(LM))
assert all(a == b or Lsh(a) != Lsh(b) or Lan(a) != Lan(b) for a in range(LM) for b in range(LM))
assert all((Lpf(Lpid(p, q)) == p and Lps(Lpid(p, q)) == q) or (Lpf(Lpid(p, q)) == q and Lps(Lpid(p, q)) == p) for p in range(Lns()) for q in range(Lns()))
@table(Lns(), 36)
def Lc0(p: Nat, k: Nat) -> Real:
    return sum(Lcin(p, k, w) for w in range(12))
@table(Lne())
def Lv(k: Nat) -> Real:
    return sum(Lvin(k, w) for w in range(12))
@table(Lns(), Lns())
def LS(q: Nat, p: Nat) -> Real:
    return sum(Lc0(q, i) * sum(Lc0(p, j) * pm(i + j + 2) for j in range(36)) for i in range(36))
@table(Lns(), Lns())
def LA(p: Nat, k: Nat) -> Real:
    return real(1 if p == k else 0) - sum((sum(LA(q, i) * LS(i, p) for i in range(Lns())) / sum(LA(q, i) * sum(LA(q, j) * LS(j, i) for j in range(Lns())) for i in range(Lns())) if Lls(q) == Lls(p) else 0) * LA(q, k) for q in range(p))
@table(Lns(), 36)
def LW(p: Nat, k: Nat) -> Real:
    return sum(LA(p, u) * Lc0(u, k) for u in range(Lns()))
@table(Lns())
def Lnn(q: Nat) -> Real:
    return sum(LW(q, i) * sum(LW(q, j) * pm(i + j + 2) for j in range(36)) for i in range(36))
assert all(0 < Lnn(p) for p in range(Lns()))
@table(Lns(), 36)
def LR(p: Nat, k: Nat) -> Real:
    return LW(p, k) / sqrt(Lnn(p))
@table(Lnp(), 71)
def LPC(x: Nat, i: Nat) -> Real:
    return sum(LR(Lpf(x), k) * LR(Lps(x), l) if k + l == i else 0 for k in range(36) for l in range(36))
@table(11, 71, 71)
def LK(n: Nat, a: Nat, b: Nat) -> Real:
    return sum(Hinv(n, m) * sum(Lv(e) * (pm(a + b + e + 4) * (Jh(m, e, a) + Jh(m, e, b))) for e in range(Lne())) for m in range(11))
@table(Lnp(), 11, 71)
def LKP(y: Nat, n: Nat, i: Nat) -> Real:
    return sum(LPC(y, j) * LK(n, i, j) for j in range(71))
@table(Lnp(), Lnp(), 11)
def LRd(x: Nat, y: Nat, n: Nat) -> Real:
    return sum(LPC(x, i) * LKP(y, n, i) for i in range(71))
def Lg(a: Nat, c: Nat, b: Nat, d: Nat) -> Real:
    return sum(BB(Lan(a), Lan(c), Lan(b), Lan(d), n) * LRd(Lpid(Lsh(a), Lsh(c)), Lpid(Lsh(b), Lsh(d)), n) for n in range(11))

def Pin(k: Nat, w: Nat) -> Real: ...
def Ain(i: Nat, j: Nat, w: Nat) -> Real: ...
def Din(i: Nat, j: Nat, w: Nat) -> Real: ...
def Sin(i: Nat, w: Nat) -> Real: ...
def hh(p: Nat, q: Nat) -> Real: ...
def Pc(k: Nat) -> Real:
    return sum(Pin(k, w) for w in range(12))
@table(18)
def Vt(k: Nat) -> Real:
    return -10 if k == 0 else Pc(k - 1)
@table(60, 60)
def Am(i: Nat, j: Nat) -> Real:
    return sum(Ain(i, j, w) for w in range(12))
def Dm(i: Nat, j: Nat) -> Real:
    return sum(Din(i, j, w) for w in range(12))
def Sm(i: Nat) -> Real:
    return 1 if i == 0 else sum(Sin(i, w) for w in range(12))
assert psd(60, lambda i, j: pm(i + j + 2) - (1 / real(10) ** 100 if i == j else 0))
def Nm(a: Nat, b: Nat) -> Real:
    return sum(Am(a, i) * pm(i + j + 2) * Am(b, j) for i in range(60) for j in range(60)) - 2 * Am(a, b)
tau = pm(0) - 1 / rb * pm(1) + sum(Nm(a, b) * (pm(a) * pm(b) * pm(1) - pm(a) / (real(b) + 1) * pm(b + 2) - pm(b) / (real(a) + 1) * pm(a + 2) + 1 / (real(a) + 1) / (real(b) + 1) * pm(a + b + 3)) for a in range(60) for b in range(60))
assert show(tau) <= 1 / 22
@table(61, 78)
def rho(j: Nat, i: Nat) -> Real:
    return sum(Vt(k) if k + j == i else 0 for k in range(18)) + sum(Dm(j, k) if k == i else 0 for k in range(60))
@table(61, 61)
def rr(a: Nat, b: Nat) -> Real:
    return sum(rho(a, i) * sum(rho(b, j) * pm(i + j + 1) for j in range(78)) for i in range(78))
sss = sum(Sm(i) * sum(Sm(j) * pm(i + j + 0) for j in range(61)) for i in range(61))
@table(61, Lns())
def yo(i: Nat, p: Nat) -> Real:
    return sum(LR(p, k) * pm(i + k + 2) for k in range(36))
def hl(l: Nat, p: Nat, q: Nat) -> Real:
    return hh(p, q) if Lls(p) == l and Lls(q) == l else 0
def Qm(l: Real, i: Nat, j: Nat) -> Real:
    return real(i) * j / 2 * pm(i + j) + l * pm(i + j) + sum(Vt(k) * pm(i + j + k + 1) for k in range(18)) - (l * sss if i == 0 and j == 0 else 0) - rr(i, j)
assert all(psd(61, lambda i, j: Qm(real(l) * (real(l) + 1) / 2, i, j) - sum(yo(i, p) * hl(l, p, q) * yo(j, q) for p in range(Lns()) for q in range(Lns()))) for l in range(6))
def hf(a: Nat, b: Nat) -> Real:
    return hh(Lsh(a), Lsh(b)) if Lan(a) == Lan(b) else 0

def Tb(n: Nat) -> Nat: ...
@table(1122, 13, 3)
def lo(i: Nat, a: Nat, k: Nat) -> Nat:
    return ((i - (361 + 200 * cN(a, k))) + ((361 + 200 * cN(a, k)) - (i + 1))) ** 2
def Tc(n: Nat) -> Nat:
    return Tb(min(n, 129600))
assert all(Tb(n + 1) <= Tb(n) for n in range(129600))
assert all(sum(Tc(lo(i, a, 0) + lo(j, a, 1) + lo(k, a, 2)) for a in range(13)) <= 390000000 for i in range(1122) for j in range(1122) for k in range(1122))
def soft(m: Real, r: Real) -> Real:
    return 2 * m / sqrt(pi) * boys(0, m ** 2 * r ** 2)
nu = 1 / sqrt(4.56)
@table(2, 24)
def tc(t: Nat, k: Nat) -> Real:
    return Lv(k + 2) if t == 0 else Pc(k) if k < 17 else 0
@table(2, 24, 24)
def tcc(t: Nat, k: Nat, i: Nat) -> Real:
    return tc(t, k) * choose(k, i)
def tv(t: Nat, n: Nat, a: Real) -> Real:
    return sum(tc(t, k) * a ** k for k in range(n))
def te(t: Nat, n: Nat, a: Real, h: Real) -> Real:
    @table(n)
    def pw(k: Nat) -> Real:
        return a ** k
    return sum(abs(sum(tcc(t, k, i + 1) * pw(k - (i + 1)) for k in range(n))) * h ** (i + 1) for i in range(n - 1))
def gs(n: Nat) -> Real:
    return 0.02086 * sqrt(n / 16)
def ins(n: Nat) -> Real:
    v = tv(1, 17, gs(n))
    e = te(1, 17, gs(n), gs(n + 1) - gs(n))
    return min(v - e - 3, 10.00002 * soft(nu, gs(n + 1)) + Tc(n // 16) / 1000000000 - v - e)
assert all(0 <= ins(n) for n in range(319821))
assert all(n < 19988 or 10 <= 10.00002 * soft(nu * gs(16 * n), 1) + gs(16 * n) * (Tb(n) / 1000000000) for n in range(129601))
assert Lne() == 26 and Lv(0) == 0 and Lv(1) == 0
assert all(1 <= max(0, tv(0, 24, n / 70000) - te(0, 24, n / 70000, 1 / 70000)) * (1 - soft(1 / 2 * ((real(n) + 1) / 70000), 1)) for n in range(413000))
Cq = NR - sum(10.00002 * soft(1 / sqrt(5.12), DN(a, b)) * 10.00002 for a in range(13) for b in range(13)) / 2 - 130 * (0.39 + 1 / sqrt(2 * pi * 2))

def nmax() -> Nat: ...
def dm(c: Nat) -> Nat: ...
def nc(c: Nat) -> Nat: ...
def okc(c: Nat, a: Nat, b: Nat) -> Nat: ...
def ix(c: Nat, p: Nat, q: Nat) -> Nat: ...
def P1(c: Nat, i: Nat) -> Nat: ...
def P2(c: Nat, i: Nat) -> Nat: ...
def Cin(c: Nat, m: Nat, a: Nat, b: Nat, w: Nat) -> Real: ...
@table(20, 21, 36, 36)
def Cc(c: Nat, m: Nat, a: Nat, b: Nat) -> Real:
    return Cin(c, m, a, b, 0) + Cin(c, m, a, b, 1) if okc(c, ll(a), ll(b)) == 1 else 0
@table(36, 36, 36, 36, 20)
def FF(a: Nat, b: Nat, e: Nat, d: Nat, c: Nat) -> Real:
    return sum(Cc(c, m, a, b) * Cc(c, m, e, d) for m in range(dm(c)))
assert all(ix(c, p, q) < nc(c) and (okc(c, Lls(p), Lls(q)) != 1 or (P1(c, ix(c, p, q)) == p and P2(c, ix(c, p, q)) == q)) for c in range(20) for p in range(Lns()) for q in range(Lns()))
assert all(P1(c, i) < Lns() and P2(c, i) < Lns() and ix(c, P1(c, i), P2(c, i)) == i and okc(c, Lls(P1(c, i)), Lls(P2(c, i))) == 1 for c in range(20) for i in range(nc(c)))
assert sum(dm(c) * nc(c) for c in range(20)) <= 100000 and LM <= 300

def rk(t: Nat, c: Nat) -> Nat: ...
def fo(t: Nat, c: Nat, k: Nat) -> Nat: ...
def fs(t: Nat, c: Nat, k: Nat) -> Real: ...
def fr(t: Nat, c: Nat, i: Nat) -> Real: ...
def fg(t: Nat, c: Nat, k: Nat) -> Nat: ...
def fi(g: Nat, c: Nat, i: Nat) -> Nat: ...
def fd(i: Nat) -> Real: ...
def yy(c: Nat, k: Nat) -> Real: ...
def fsg(g: Nat, c: Nat, i: Nat) -> Real: ...
@table(3, 20, nmax(), nmax())
def fac(t: Nat, c: Nat, i: Nat, k: Nat) -> Real:
    return fd(fo(t, c, k) + fi(fg(t, c, k), c, i)) * fsg(fg(t, c, k), c, i) * fs(t, c, k) * fr(t, c, i) if i < nc(c) and k < rk(t, c) else 0
@table(3, 20, nmax(), nmax())
def Zt(t: Nat, c: Nat, i: Nat, j: Nat) -> Real:
    return sum(fac(t, c, i, k) * fac(t, c, j, k) for k in range(rk(t, c))) if i < nc(c) and j < nc(c) else 0
def Zp(t: Nat, c: Nat, p: Nat, q: Nat, r: Nat, s: Nat) -> Real:
    return Zt(t, c, ix(c, p, q), ix(c, r, s))
def Zs(t: Nat, c: Nat, p: Nat, q: Nat, r: Nat, s: Nat) -> Real:
    return Zp(0, c, p, q, r, s) - Zp(1, c, p, q, r, s) if t < 2 else -2 * Zp(1, c, p, q, r, s) if t < 4 else 2 * Zp(2, c, p, q, r, s)
def wa(t: Nat, a: Nat, b: Nat) -> Nat:
    return a if t % 2 == 0 else b
def wc(t: Nat, b: Nat, c: Nat, d: Nat) -> Nat:
    return b if t == 4 else c if t == 0 or t == 3 else d
def wd(t: Nat, c: Nat, d: Nat) -> Nat:
    return d if t == 0 or t == 3 else c
def we(t: Nat, a: Nat, b: Nat, d: Nat) -> Nat:
    return d if t == 4 else b if t % 2 == 0 else a
def FP(t: Nat, a: Nat, b: Nat, e: Nat, d: Nat, c: Nat) -> Real:
    return FF(wa(t, a, b), wc(t, b, e, d), wd(t, e, d), we(t, a, b, d), c)
def rcin(t: Nat, a: Nat, b: Nat, e: Nat, d: Nat, k: Nat, c: Nat) -> Real:
    return sum(FP(t, a * a + i, b * b + j, e * e + u, d * d + v, k) * FF(a * a + i, b * b + j, e * e + u, d * d + v, c) for i in range(2 * a + 1) for j in range(2 * b + 1) for u in range(2 * e + 1) for v in range(2 * d + 1))
@table(6, 6, 6, 6, 5, 20, 20)
def rc(a: Nat, b: Nat, e: Nat, d: Nat, t: Nat, k: Nat, c: Nat) -> Real:
    return rcin(t, a, b, e, d, k, c) / dm(c) if okc(c, a, b) * okc(c, e, d) * okc(k, wa(t, a, b), wc(t, b, e, d)) * okc(k, wd(t, e, d), we(t, a, b, d)) == 1 else 0
assert all(sum(abs(FP(t, a, b, e, d, k) - sum(rc(ll(a), ll(b), ll(e), ll(d), t, k, c) * FF(a, b, e, d, c) for c in range(20))) for k in range(20)) <= 1 / real(10) ** 26 for a in range(36) for b in range(36) for e in range(36) for d in range(36) for t in range(5))
assert all(abs(Zt(t, c, i, j)) <= 10000000 for t in range(3) for c in range(20) for i in range(nc(c)) for j in range(nc(c)))
def Wp(c: Nat, p: Nat, q: Nat, r: Nat, s: Nat) -> Real:
    return sum(Zs(t, k, wa(t, p, q), wc(t, q, r, s), wd(t, r, s), we(t, p, q, s)) * rc(Lls(p), Lls(q), Lls(r), Lls(s), t, k, c) for t in range(5) for k in range(20))
def TZ(t: Nat, a: Nat, b: Nat, e: Nat, d: Nat) -> Real:
    return sum(Zp(t, c, Lsh(a), Lsh(b), Lsh(e), Lsh(d)) * FF(Lan(a), Lan(b), Lan(e), Lan(d), c) for c in range(20))
@table(20, nmax())
def Yv(c: Nat, i: Nat) -> Real:
    return sum(yy(c, k) * fac(0, c, i, k) for k in range(rk(0, c)))
@table(LM, LM)
def he(a: Nat, e: Nat) -> Real:
    return 2 * sum(Yv(c, ix(c, Lsh(a), Lsh(e))) * sum(Cc(c, m, Lan(a), Lan(e)) for m in range(dm(c))) for c in range(20)) + sum(TZ(0, a, b, e, b) + 3 * TZ(1, a, b, e, b) - 2 * TZ(2, a, b, e, b) - 2 * TZ(2, b, a, b, e) + TZ(2, a, b, b, e) + TZ(2, b, a, e, b) for b in range(LM))
def hg(a: Nat, b: Nat) -> Real:
    return he(a, b) - hf(a, b)
assert psd(LM, lambda a, b: hg(a, b))
Eat = sum(yy(c, k) ** 2 for c in range(20) for k in range(rk(0, c)) for m in range(dm(c))) + sum(4 * TZ(2, a, b, a, b) - 2 * TZ(2, a, b, b, a) for a in range(LM) for b in range(LM)) + 2 * sum(hg(a, a) for a in range(LM)) + 0.000001

def AA(c: Nat, m: Nat, a: Nat, b: Nat, k: Nat, o: Nat, e: Nat, d: Nat, n: Nat) -> Real:
    zero = real(0)
    return sum(zero if Cc(c, m, a * a + i, b * b + j) == zero else Cc(c, m, a * a + i, b * b + j) * sum(Cc(k, o, e * e + u, d * d + v) * BB(a * a + i, e * e + u, b * b + j, d * d + v, n) for u in range(2 * e + 1) for v in range(2 * d + 1)) for i in range(2 * a + 1) for j in range(2 * b + 1))
@table(20, 6, 6, 6, 6, 11)
def Ar(c: Nat, a: Nat, b: Nat, e: Nat, d: Nat, n: Nat) -> Real:
    return AA(c, 0, a, b, c, 0, e, d, n)
assert all(okc(c, a, b) != 1 or okc(k, e, d) != 1 or all(abs(AA(c, m, a, b, k, o, e, d, n) - (Ar(c, a, b, e, d, n) if c == k and m == o else 0)) <= 1 / real(10) ** 27 for m in range(dm(c)) for o in range(dm(k))) for n in range(11) for c in range(20) for k in range(20) for a in range(6) for b in range(6) for e in range(6) for d in range(6))
assert all(abs(LRd(Lpid(p, r), Lpid(q, s), n)) <= 10000000000 for p in range(Lns()) for r in range(Lns()) for q in range(Lns()) for s in range(Lns()) for n in range(11))
def U0(c: Nat, i: Nat, j: Nat) -> Real:
    return sum(Ar(c, Lls(P1(c, i)), Lls(P2(c, i)), Lls(P1(c, j)), Lls(P2(c, j)), n) * LRd(Lpid(P1(c, i), P1(c, j)), Lpid(P2(c, i), P2(c, j)), n) for n in range(11)) + (0.0000000001 if i == j else 0)
def Wq(c: Nat, i: Nat, j: Nat) -> Real:
    return Wp(c, P1(c, i), P2(c, i), P1(c, j), P2(c, j))
@table(20, nmax(), nmax())
def Ut(c: Nat, j: Nat, i: Nat) -> Real:
    return U0(c, i, j) if i < nc(c) and j < nc(c) else 0
@table(20, nmax(), nmax())
def Wt(c: Nat, i: Nat, j: Nat) -> Real:
    return Wq(c, i, j) if i < nc(c) and j < nc(c) else 0
@table(20, nmax(), nmax())
def WU(c: Nat, b: Nat, i: Nat) -> Real:
    return sum(Wt(c, i, j) * Ut(c, b, j) for j in range(nc(c))) if i < nc(c) and b < nc(c) else 0
assert all(psd(nc(c), lambda a, b: U0(c, a, b) - sum(Ut(c, a, i) * WU(c, b, i) for i in range(nc(c))) - (0.000000000001 if a == b else 0)) for c in range(20))

def Uns() -> Nat: ...
def Unp() -> Nat: ...
def Une() -> Nat: ...
def Uls(p: Nat) -> Nat: ...
def Uoff(p: Nat) -> Nat: ...
def Ush(a: Nat) -> Nat: ...
def Uan(a: Nat) -> Nat: ...
def Upid(p: Nat, q: Nat) -> Nat: ...
def Upf(x: Nat) -> Nat: ...
def Ups(x: Nat) -> Nat: ...
def Ucin(p: Nat, k: Nat, w: Nat) -> Real: ...
def Uvin(k: Nat, w: Nat) -> Real: ...
UM = Uoff(Uns())
assert Uoff(0) == 0 and all(Uoff(p + 1) == Uoff(p) + (2 * Uls(p) + 1) for p in range(Uns()))
assert all(Uls(p) < 6 and Uoff(p) + m < UM and Ush(Uoff(p) + m) == p and Uan(Uoff(p) + m) == Uls(p) * Uls(p) + m for p in range(Uns()) for m in range(2 * Uls(p) + 1))
assert all(Ush(a) < Uns() and Uan(a) < 36 and ll(Uan(a)) == Uls(Ush(a)) for a in range(UM))
assert all(a == b or Ush(a) != Ush(b) or Uan(a) != Uan(b) for a in range(UM) for b in range(UM))
assert all((Upf(Upid(p, q)) == p and Ups(Upid(p, q)) == q) or (Upf(Upid(p, q)) == q and Ups(Upid(p, q)) == p) for p in range(Uns()) for q in range(Uns()))
@table(Uns(), 36)
def Uc0(p: Nat, k: Nat) -> Real:
    return sum(Ucin(p, k, w) for w in range(12))
@table(Une())
def Uv(k: Nat) -> Real:
    return sum(Uvin(k, w) for w in range(12))
@table(Uns(), Uns())
def US(q: Nat, p: Nat) -> Real:
    return sum(Uc0(q, i) * sum(Uc0(p, j) * pm(i + j + 2) for j in range(36)) for i in range(36))
@table(Uns(), Uns())
def UA(p: Nat, k: Nat) -> Real:
    return real(1 if p == k else 0) - sum((sum(UA(q, i) * US(i, p) for i in range(Uns())) / sum(UA(q, i) * sum(UA(q, j) * US(j, i) for j in range(Uns())) for i in range(Uns())) if Uls(q) == Uls(p) else 0) * UA(q, k) for q in range(p))
@table(Uns(), 36)
def UW(p: Nat, k: Nat) -> Real:
    return sum(UA(p, u) * Uc0(u, k) for u in range(Uns()))
@table(Uns())
def Unn(q: Nat) -> Real:
    return sum(UW(q, i) * sum(UW(q, j) * pm(i + j + 2) for j in range(36)) for i in range(36))
assert all(0 < Unn(p) for p in range(Uns()))
@table(Uns(), 36)
def UR(p: Nat, k: Nat) -> Real:
    return UW(p, k) / sqrt(Unn(p))
@table(Unp(), 71)
def UPC(x: Nat, i: Nat) -> Real:
    return sum(UR(Upf(x), k) * UR(Ups(x), l) if k + l == i else 0 for k in range(36) for l in range(36))
@table(11, 71, 71)
def UK(n: Nat, a: Nat, b: Nat) -> Real:
    return sum(Hinv(n, m) * sum(Uv(e) * (pm(a + b + e + 4) * (Jh(m, e, a) + Jh(m, e, b))) for e in range(Une())) for m in range(11))
@table(Unp(), 11, 71)
def UKP(y: Nat, n: Nat, i: Nat) -> Real:
    return sum(UPC(y, j) * UK(n, i, j) for j in range(71))
@table(Unp(), Unp(), 11)
def URd(x: Nat, y: Nat, n: Nat) -> Real:
    return sum(UPC(x, i) * UKP(y, n, i) for i in range(71))
def Ug(a: Nat, c: Nat, b: Nat, d: Nat) -> Real:
    return sum(BB(Uan(a), Uan(c), Uan(b), Uan(d), n) * URd(Upid(Ush(a), Ush(c)), Upid(Ush(b), Ush(d)), n) for n in range(11))

assert all(Uls(p) < 5 and sum(Uc0(p, k) * rb ** k for k in range(36)) == 0 and all(Uc0(p, k) == 0 for k in range(Uls(p))) for p in range(Uns()))
def kinr(p: Nat, q: Nat, l: Nat) -> Real:
    return sum((real(i) + 1) * UR(p, i + 1) * sum((real(j) + 1) * UR(q, j + 1) * pm(i + j + 2) for j in range(35)) for i in range(35)) + real(l) * (real(l) + 1) * sum(UR(p, i) * sum(UR(q, j) * pm(i + j + 0) for j in range(36)) for i in range(36))
def nucr(p: Nat, q: Nat) -> Real:
    return sum(UR(p, i) * sum(UR(q, j) * pm(i + j + 1) for j in range(36)) for i in range(36))
def hU(a: Nat, b: Nat) -> Real:
    return kinr(Ush(a), Ush(b), ll(Uan(a))) / 2 - 10 * nucr(Ush(a), Ush(b)) if Uan(a) == Uan(b) else 0

def tin(i: Nat, j: Nat, a: Nat, b: Nat) -> Real: ...
mm = 2 * UM
def tso(i: Nat, j: Nat, a: Nat, b: Nat) -> Real:
    return (tin(i // 2, j // 2, a // 2, b // 2) if i % 2 == a % 2 and j % 2 == b % 2 else 0) - (tin(i // 2, j // 2, b // 2, a // 2) if i % 2 == b % 2 and j % 2 == a % 2 else 0)
@table(10, 10, mm, mm)
def tt(i: Nat, j: Nat, a: Nat, b: Nat) -> Real:
    return tso(i, j, a, b)
def amp(p: Nat, q: Nat, r: Nat, s: Nat) -> Real:
    return (tt(p, q, r, s) if q < 10 else tt(r, p, q, s) if r < 10 else tt(p, s, q, r) if s < 10 else 0) if p < 10 else (tt(q, r, p, s) if r < 10 else tt(s, q, p, r) if s < 10 else 0) if q < 10 else tt(r, s, p, q) if r < 10 and s < 10 else 0
def chg(s: Nat, p: Nat) -> Nat:
    return 1 if p % 2 != s else 0 if p < 10 else 2
assert 10 <= mm
assert all(amp(p, q, r, s) == 0 or (chg(0, p) + chg(0, q) + chg(0, r) + chg(0, s) == 4 and chg(1, p) + chg(1, q) + chg(1, r) + chg(1, s) == 4 and amp(q, p, r, s) == -amp(p, q, r, s) and amp(p, r, q, s) == -amp(p, q, r, s) and amp(p, q, s, r) == -amp(p, q, r, s)) for p in range(mm) for q in range(mm) for r in range(mm) for s in range(mm))
def xx(p: Nat, q: Nat, r: Nat, s: Nat) -> Real:
    return sum(amp(p, q, v, u) * amp(r, s, v, u) for v in range(mm if p < 10 or q < 10 else 10) for u in range(v if p < 10 and q < 10 else min(v, 10)))
@table(mm, mm)
def xn(p: Nat, q: Nat) -> Real:
    return sum(xx(p, r, q, r) for r in range(mm)) / 3
Nn = 1 + sum(xn(p, p) for p in range(mm)) / 4
assert 0 < Nn
def dO(p: Nat, q: Nat) -> Real:
    return 1 if p == q and p < 10 else 0
def rh(p: Nat, q: Nat) -> Real:
    return (-xn(q, p) if q < 10 else 0) if p < 10 else (0 if q < 10 else xn(p, q))
def lam(p: Nat, q: Nat, r: Nat, s: Nat) -> Real:
    return (((xx(s, q, r, p) if s < 10 else 0) if r < 10 else (0 if s < 10 else -xx(r, q, s, p))) if q < 10 else ((0 if s < 10 else amp(q, s, r, p)) if r < 10 else (xx(r, s, q, p) if s < 10 else 0))) if p < 10 else (((0 if s < 10 else xx(p, q, s, r)) if r < 10 else (amp(p, r, s, q) if s < 10 else 0)) if q < 10 else ((-xx(p, s, q, r) if s < 10 else 0) if r < 10 else (0 if s < 10 else xx(p, r, q, s))))
def ga(p: Nat, q: Nat) -> Real:
    return Nn * dO(p, q) + rh(p, q)
def Ga(p: Nat, q: Nat, r: Nat, s: Nat) -> Real:
    return dO(p, q) * ga(r, s) - dO(p, s) * ga(r, q) + dO(r, s) * rh(p, q) - dO(r, q) * rh(p, s) + lam(p, q, r, s)

def gS(a: Nat, b: Nat) -> Real:
    return sum(ga(a * 2 + s, b * 2 + s) / Nn for s in range(2))
def gZ(a: Nat, b: Nat) -> Real:
    return gS(Uoff(Ush(a)), Uoff(Ush(b))) if Uan(a) == Uan(b) else 0
assert sum(abs(gS(a, b) - gZ(a, b)) for a in range(UM) for b in range(UM)) <= 0.0000000001
assert abs(sum(gZ(a, a) for a in range(UM)) - 10) <= 0.0000000001
assert sum(abs(gS(a, b)) for a in range(UM) for b in range(UM)) <= 20

assert Une() == 1 and Uv(0) == 1
def GS(a: Nat, b: Nat, c: Nat, d: Nat) -> Real:
    return sum(Ga(a * 2 + s, b * 2 + s, c * 2 + t, d * 2 + t) / Nn for s in range(2) for t in range(2))
tiny = 1 / real(10) ** 20
def eterm(g: Real, a: Nat, b: Nat, c: Nat, d: Nat) -> Real:
    return tiny * 4 if abs(g) < tiny else g * GS(a, b, c, d)
Eup = sum(gS(a, b) * hU(a, b) for a in range(UM) for b in range(UM)) + sum(eterm(Ug(a, b, c, d), a, b, c, d) for a in range(UM) for b in range(UM) for c in range(UM) for d in range(UM)) / 2

assert -1686.0879 <= show(Cq - 13 * Eat)
assert show(13 * Eup + 0.001) < -1674.1319
```

The certificate's arrays, by value or by size: Uns = 20; Unp = 210; Une = 1; Uls = [0, 0, 1, 0, 0, 0, 0, 1, 1, 1, 1, 2, 2, 2, 2, 3, 3, 3, 4, 4]; Uoff = [0, 1, 2, 5, 6, 7, 8, 9, 12, 15, 18, 21, 26, 31, 36, 41, 48, 55, 62, 71, 80]; Ush: 80; Uan: 80; Upid: 20 × 20; Upf: 210; Ups: 210; Ucin: 20 × 36 × 12; Uvin = [[1.0, 0.0, 0.0, 0.0, 0.0, 0.0, 0.0, 0.0, 0.0, 0.0, 0.0, 0.0]]; tin: 5 × 5 × 80 × 80; Lns = 43; Lnp = 946; Lne = 26; Lls: 43; Loff: 44; Lsh: 223; Lan: 223; Lpid: 43 × 43; Lpf: 946; Lps: 946; Lcin: 43 × 36 × 12; Lvin: 26 × 12; Pin: 17 × 12; Tb: 129601; Hinv: 11 × 11; Ain: 60 × 60 × 12; Sin: 61 × 12; Din: 61 × 60 × 12; hh: 43 × 43; nmax = 686; dm = [1, 3, 3, 5, 5, 7, 7, 9, 9, 11, 11, 13, 13, 15, 15, 17, 17, 19, 19, 21]; nc = [327, 246, 550, 668, 388, 443, 686, 623, 416, 325, 488, 325, 196, 108, 196, 108, 48, 16, 48, 16]; okc: 20 × 6 × 6; ix: 20 × 43 × 43; P1: 20 × 686; P2: 20 × 686; Cin: 20 × 21 × 36 × 36 × 2; rk: 3 × 20; fo: 3 × 20 × 686; fg: 3 × 20 × 686; fs: 3 × 20 × 686; fr: 3 × 20 × 686; fi: 1 × 20 × 686; fsg: 1 × 20 × 686; yy: 20 × 686; fd: 1251522.

The calls to `show` printed:

```text
[0.02417392418032786885245902 +/- 3.61e-27]
[-1686.087205836594198267998 +/- 4.81e-22]
[-1674.132000451750530331827 +/- 3.81e-22]
```

## Proof

Comments that start with `-->` or `/->` are Lean's own output: what is new in the first goal and its hypotheses before the next tactic, apart from very long entries. In them, … is a subterm that hasn't changed since that goal or hypothesis was last shown.

```lean
-- Left out here: 1218 repetitive declarations (Config, unit, unitOf, …, newton_shells).
section
noncomputable section
namespace Ne13
open QM Numerics Finset
structure Has {X : Type*} [MeasurableSpace X] (μ : Measure X) (f : X → ℝ) (v : ℝ) : Prop where
  i : Integrable f μ
  e : ∫ x, f x ∂μ = v
section
variable {X ι κ : Type*} [MeasurableSpace X] {μ : Measure X} {f g : X → ℝ} {v w : ℝ}
theorem Has.of (h : Integrable f μ) : Has μ f (∫ x, f x ∂μ) := ⟨h, rfl⟩
theorem Has.add (h : Has μ f v) (k : Has μ g w) : Has μ (fun x => f x + g x) (v+w) :=
  ⟨h.i.add k.i, by rw [integral_add h.i k.i, h.e, k.e]⟩
theorem Has.sub (h : Has μ f v) (k : Has μ g w) : Has μ (fun x => f x - g x) (v-w) :=
  ⟨h.i.sub k.i, by rw [integral_sub h.i k.i, h.e, k.e]⟩
theorem Has.mul (h : Has μ f v) (c : ℝ) : Has μ (fun x => c * f x) (c*v) :=
  ⟨h.i.const_mul c, by rw [integral_const_mul, h.e]⟩
theorem Has.fs (s : Finset ι) {f : ι → X → ℝ} {v : ι → ℝ} (h : ∀ i ∈ s, Has μ (f i) (v i)) :
    Has μ (fun x => ∑ i ∈ s, f i x) (∑ i ∈ s, v i) :=
  ⟨integrable_finsetSum _ fun i hi => (h i hi).i, by rw [integral_finsetSum _ fun i hi => (h i hi).i]; exact sum_congr rfl fun i hi => (h i hi).e⟩
theorem Has.sum (n : ℕ) {f : ℕ → X → ℝ} {v : ℕ → ℝ} (h : ∀ i < n, Has μ (f i) (v i)) :
    Has μ (fun x => ∑ i ∈ range n, f i x) (∑ i ∈ range n, v i) := Has.fs _ fun i hi => h i (mem_range.1 hi)
theorem Has.ae (h : Has μ f v) (a : ∀ᵐ x ∂μ, f x = g x) (b : v = w) : Has μ g w :=
  ⟨h.i.congr a, by rw [← integral_congr_ae a, h.e, b]⟩
theorem Has.to (h : Has μ f v) (a : ∀ x, f x = g x) (b : v = w) : Has μ g w := h.ae (.of_forall a) b
theorem Has.le (h : Has μ f v) (k : Has μ g w) (a : ∀ᵐ x ∂μ, f x ≤ g x) : v ≤ w := by
  rw [← h.e, ← k.e]; exact integral_mono_ae h.i k.i a
theorem Has.pos (h : Has μ f v) (a : ∀ᵐ x ∂μ, 0 ≤ f x) : 0 ≤ v := h.e ▸ integral_nonneg_of_ae a
theorem sc {M : Type*} [AddCommMonoid M] {n : ℕ} {f g : ℕ → M} (h : ∀ i < n, f i = g i) : ∑ i ∈ range n, f i = ∑ i ∈ range n, g i :=
  sum_congr rfl fun i hi => h i (mem_range.1 hi)
theorem sl {n : ℕ} {f g : ℕ → ℝ} (h : ∀ i < n, f i ≤ g i) : ∑ i ∈ range n, f i ≤ ∑ i ∈ range n, g i :=
  sum_le_sum fun i hi => h i (mem_range.1 hi)
theorem sz {M : Type*} [AddCommMonoid M] {n : ℕ} {f : ℕ → M} (h : ∀ i < n, f i = 0) : ∑ i ∈ range n, f i = 0 :=
  sum_eq_zero fun i hi => h i (mem_range.1 hi)
theorem s1 {M : Type*} [AddCommMonoid M] {n : ℕ} {f : ℕ → M} (a : ℕ) (ha : a < n) (h : ∀ i < n, i ≠ a → f i = 0) : ∑ i ∈ range n, f i = f a :=
  sum_eq_single_of_mem a (mem_range.2 ha) fun i hi => h i (mem_range.1 hi)
theorem sab {n : ℕ} {f : ℕ → ℝ} {B : ℝ} (h : ∀ i < n, |f i| ≤ B) : |∑ i ∈ range n, f i| ≤ n * B :=
  (abs_sum_le_sum_abs _ _).trans ((sl h).trans (by simp))
end
theorem flat (n : ℕ) (o d : ℕ → ℕ) (h0 : o 0 = 0) (h : ∀ p < n, o (p+1) = o p + d p) (f : ℕ → ℝ) :
    ∑ a ∈ range (o n), f a = ∑ p ∈ range n, ∑ m ∈ range (d p), f (o p + m) := by
  induction n with
  | zero => simp [h0]
  | succ n ih => rw [h n (by omega), sum_range_add, sum_range_succ, ih fun p hp => h p (by omega)]
macro "sring" : tactic => `(tactic| ((repeat (refine Finset.sum_congr (by with_reducible rfl) fun _ _ => ?_)); (try dsimp only); first | (with_reducible rfl) | ring1))
theorem solv (n : ℕ) (G : ℕ → ℕ → ℝ) (h : ∀ x : ℕ → ℝ, (∀ i < n, ∑ j ∈ range n, G i j * x j = 0) → ∑ i ∈ range n, x i ^ 2 ≤ 0) (b : ℕ → ℝ) :
    ∃ x : ℕ → ℝ, ∀ i < n, ∑ j ∈ range n, G i j * x j = b i := …  -- left out, as it's proved elsewhere
theorem qdiag {n A} {e : ℝ} (h : psd n fun i j => A i j - if i = j then e else 0) (x) : e * ∑ i ∈ range n, x i ^ 2 ≤ quad n A x := by
  have := quad_le h x
  --> this : quad n (fun i j => if i = j then e else 0) x ≤ quad n A x
  rwa [quad_diagonal, ← mul_sum] at this
theorem qrow (n A x) : quad n A x = ∑ i ∈ range n, x i * ∑ j ∈ range n, A i j * x j := by simp only [quad, mul_sum, mul_assoc]
theorem Has.sq {X : Type*} [MeasurableSpace X] {μ : Measure X} {n} (w : X → ℝ) (f : ℕ → X → ℝ) {G : ℕ → ℕ → ℝ}
    (h : ∀ i < n, ∀ j < n, Has μ (fun r => w r * (f i r * f j r)) (G i j)) (x : ℕ → ℝ) :
    Has μ (fun r => w r * (∑ i ∈ range n, x i * f i r)^2) (quad n G x) :=
  (Has.sum n fun i hi => Has.sum n fun j hj => (h i hi j hj).mul (x i * x j)).to (fun r => by rw [pow_two, sum_mul_sum]; simp only [mul_sum]; sring) (by unfold quad; /-> ⊢ ∑ i ∈ range n, ∑ i_1 ∈ range n, x i * x i_1 * G i i_1 = ∑ i ∈ range n, ∑ j ∈ range n, x i * G i j * x j -/ sring)
def pv (n : ℕ) (c : ℕ → ℝ) (r : ℝ) : ℝ := ∑ k ∈ range n, c k * r ^ k
@[fun_prop] theorem pv_smooth (n c) {k : WithTop ℕ∞} : ContDiff ℝ k (pv n c) := by unfold pv; fun_prop
@[fun_prop] theorem pv_cont (n c) : Continuous (pv n c) := by unfold pv; fun_prop
theorem pv_der (n c r) : HasDerivAt (pv (n+1) c) (pv n (fun k => (k+1) * c (k+1)) r) r := by
  refine (HasDerivAt.fun_sum (u := range (n+1)) fun k _ => (hasDerivAt_pow k r).const_mul (c k)).congr_deriv ?_
  rw [sum_range_succ']; simp [pv]; sring
theorem pv_mul (n m a b r) : pv n a r * pv m b r = ∑ i ∈ range n, ∑ j ∈ range m, a i * b j * r^(i+j) := by
  simp only [pv, sum_mul_sum]; /-> ⊢ ∑ i ∈ range n, ∑ j ∈ range m, a i * r ^ i * (b j * r ^ j) = … -/ sring
def I0 (a b : ℝ) : Measure ℝ := volume.restrict (Set.Ioo a b)
instance (a b) : IsFiniteMeasure (I0 a b) := by unfold I0; infer_instance
theorem I0ae {a b} {p : ℝ → Prop} (h : ∀ r, a < r → r < b → p r) : ∀ᵐ r ∂I0 a b, p r :=
  (ae_restrict_mem measurableSet_Ioo).mono fun r hr => h r hr.1 hr.2
theorem I0i {a b} {f : ℝ → ℝ} (h : Continuous f) : Integrable f (I0 a b) :=
  h.integrableOn_Icc.mono_set Set.Ioo_subset_Icc_self
theorem I0e {a b} (h : a ≤ b) (f : ℝ → ℝ) : ∫ x, f x ∂I0 a b = ∫ x in a..b, f x := by
  rw [intervalIntegral.integral_of_le h, integral_Ioc_eq_integral_Ioo]; rfl
theorem hpow {a b} (h : a ≤ b) (n : ℕ) : Has (I0 a b) (fun x => x^n) ((b^(n+1)-a^(n+1))/(n+1)) :=
  ⟨I0i (by fun_prop), by rw [I0e h, integral_pow]⟩
theorem ftc {a b} (h : a ≤ b) {f g : ℝ → ℝ} (d : ∀ x, HasDerivAt f (g x) x) (c : Continuous g) : Has (I0 a b) g (f b - f a) :=
  ⟨I0i c, by rw [I0e h, intervalIntegral.integral_eq_sub_of_hasDerivAt (fun x _ => d x) (c.intervalIntegrable _ _)]⟩
theorem cut (b : ℝ) {f g : ℝ → ℝ} (h : ∀ r, 0 < r → f r = if r < b then g r else 0) : ∫ r in Set.Ioi 0, f r = ∫ r, g r ∂I0 0 b := by
  rw [I0, ← Set.Ioi_inter_Iio, ← setIntegral_indicator measurableSet_Iio]
  --> ⊢ ∫ (r : ℝ) in Set.Ioi 0, f r = ∫ (x : ℝ) in Set.Ioi 0, (Set.Iio b).indicator g x ∂volume
  exact setIntegral_congr_fun measurableSet_Ioi fun r hr => by simp [h r hr, Set.indicator]
end Ne13
end
end

-- Module Ang
section
noncomputable section
namespace Ne13
open QM Numerics Finset
set_option maxHeartbeats 1000000
open Real
def mon (i j k : ℕ) (x : Space) : ℝ := x 0 ^ i * x 1 ^ j * x 2 ^ k
@[fun_prop] theorem mon_c (i j k) : Continuous (mon i j k) := by unfold mon; fun_prop
inductive Pol (d : ℕ) : (Space → ℝ) → Prop
  | m (i j k) : i+j+k ≤ d → Pol d (mon i j k)
  | add {f g} : Pol d f → Pol d g → Pol d fun x => f x + g x
  | sm {f} (c : ℝ) : Pol d f → Pol d fun x => c * f x
theorem Pol.to {d f g} (h : Pol d f) (e : ∀ x, f x = g x) : Pol d g := funext e ▸ h
theorem Pol.c {d f} (h : Pol d f) : Continuous f := by induction h <;> fun_prop
theorem Pol.up {d e f} (h : Pol d f) (l : d ≤ e) : Pol e f := by
  induction h with
  --> i j k : ℕ;  h : i + j + k ≤ d  ⊢ Pol e (mon i j k)
  | m i j k h => exact .m _ _ _ (by omega)
  --> a✝¹ : Pol d f✝;  a✝ : Pol d g✝;  a : Pol e f✝;  b : Pol e g✝  ⊢ Pol e fun x => f✝ x + g✝ x
  | add _ _ a b => exact a.add b
  --> c : ℝ;  a✝ : Pol d f✝;  a : Pol e f✝  ⊢ Pol e fun x => c * f✝ x
  | sm c _ a => exact a.sm c
theorem Pol.mul {d e f g} (h : Pol d f) (l : Pol e g) : Pol (d+e) fun x => f x * g x := by
  induction h with
  | m i j k h =>
    --> i j k : ℕ;  h : i + j + k ≤ d  ⊢ Pol (d + e) fun x => mon i j k x * g x
    induction l with
    --> a b c : ℕ;  h : a + b + c ≤ e  ⊢ Pol (d + e) fun x => mon i j k x * mon a b c x
    | m a b c h => exact (Pol.m (i+a) (j+b) (k+c) (by omega)).to fun x => by unfold mon; /-> x : Space  ⊢ x.ofLp 0 ^ (i + a) * x.ofLp 1 ^ (j + b) * x.ofLp 2 ^ (k + c) = x.ofLp 0 ^ i * x.ofLp 1 ^ j * x.ofLp 2 ^ k * (x.ofLp 0 ^ a * x.ofLp 1 ^ b * x.ofLp 2 ^ c) -/ ring
    --> a✝¹ : Pol e f✝;  a✝ : Pol e g✝;  a : Pol (d + e) fun x => mon i j k x * f✝ x
    --> b : Pol (d + e) fun x => mon i j k x * g✝ x
    --> ⊢ Pol (d + e) fun x => mon i j k x * (fun x => f✝ x + g✝ x) x
    | add _ _ a b => exact (a.add b).to fun x => by ring
    --> c : ℝ;  a✝ : Pol e f✝;  a : Pol (d + e) fun x => mon i j k x * f✝ x
    --> ⊢ Pol (d + e) fun x => mon i j k x * (fun x => c * f✝ x) x
    | sm c _ a => exact (a.sm c).to fun x => by ring
  --> a✝¹ : Pol d f✝;  a✝ : Pol d g✝;  a : Pol (d + e) fun x => f✝ x * g x
  --> b : Pol (d + e) fun x => g✝ x * g x  ⊢ Pol (d + e) fun x => (fun x => f✝ x + g✝ x) x * g x
  | add _ _ a b => exact (a.add b).to fun x => by ring
  --> c : ℝ;  a✝ : Pol d f✝;  a : Pol (d + e) fun x => f✝ x * g x
  --> ⊢ Pol (d + e) fun x => (fun x => c * f✝ x) x * g x
  | sm c _ a => exact (a.sm c).to fun x => by ring
theorem Pol.sum {d} (n) {f : ℕ → Space → ℝ} (h : ∀ i < n, Pol d (f i)) : Pol d fun x => ∑ i ∈ range n, f i x := by
  induction n with
  --> h : ∀ i < 0, Pol d (f i)  ⊢ Pol d fun x => ∑ i ∈ range 0, f i x
  | zero => exact ((Pol.m 0 0 0 (by omega)).sm 0).to (by simp)
  --> ih : (∀ i < n, Pol d (f i)) → Pol d fun x => ∑ i ∈ range n, f i x;  h : ∀ i < n + 1, Pol d (f i)
  --> ⊢ Pol d fun x => ∑ i ∈ range (n + 1), f i x
  | succ n ih => exact ((ih fun i hi => h i (by omega)).add (h n (by omega))).to (by simp [sum_range_succ])
theorem Pol.rot {d f} (h : Pol d f) (T : Space ≃ₗᵢ[ℝ] Space) : Pol d fun x => f (T x) := by
  have a (k) : Pol 1 fun x => T x k := by
    refine ((((Pol.m 1 0 0 le_rfl).sm (T (unit 0) k)).add ((Pol.m 0 1 0 le_rfl).sm (T (unit 1) k))).add ((Pol.m 0 0 1 le_rfl).sm (T (unit 2) k))).to fun x => ?_
    --> x : Space
    --> ⊢ (T (unit 0)).ofLp k * mon 1 0 0 x + (T (unit 1)).ofLp k * mon 0 1 0 x + (T (unit 2)).ofLp k * mon 0 0 1 x = (T x).ofLp k
    have : x = x 0 • unit 0 + x 1 • unit 1 + x 2 • unit 2 := by ext i; /-> i : Fin 3  ⊢ x.ofLp i = (x.ofLp 0 • unit 0 + x.ofLp 1 • unit 1 + x.ofLp 2 • unit 2).ofLp i -/ fin_cases i <;> simp [unit]
    conv_rhs => rw [this]
    --> ⊢ … = (T (x.ofLp 0 • unit 0 + x.ofLp 1 • unit 1 + x.ofLp 2 • unit 2)).ofLp k
    simp [mon]; /-> ⊢ (T (unit 0)).ofLp k * x.ofLp 0 + (T (unit 1)).ofLp k * x.ofLp 1 + (T (unit 2)).ofLp k * x.ofLp 2 = x.ofLp 0 * (T (unit 0)).ofLp k + x.ofLp 1 * (T (unit 1)).ofLp k + x.ofLp 2 * (T (unit 2)).ofLp k -/ ring
  have b (k n) : Pol n fun x => T x k ^ n := by
    induction n with
    --> ⊢ Pol 0 fun x => (T x).ofLp k ^ 0
    | zero => exact (Pol.m 0 0 0 le_rfl).to (by simp [mon])
    --> ih : Pol n fun x => (T x).ofLp k ^ n  ⊢ Pol (n + 1) fun x => (T x).ofLp k ^ (n + 1)
    | succ n ih => exact ih.mul (a k)
  induction h with
  --> i j k : ℕ;  h : i + j + k ≤ d  ⊢ Pol d fun x => mon i j k (T x)
  | m i j k h => exact (((b 0 i).mul (b 1 j)).mul (b 2 k)).up h
  --> a✝¹ : Pol d f✝;  a✝ : Pol d g✝;  a : Pol d fun x => f✝ (T x);  b : Pol d fun x => g✝ (T x)
  --> ⊢ Pol d fun x => (fun x => f✝ x + g✝ x) (T x)
  | add _ _ a b => exact a.add b
  --> c : ℝ;  a✝ : Pol d f✝;  a : Pol d fun x => f✝ (T x)  ⊢ Pol d fun x => (fun x => c * f✝ x) (T x)
  | sm c _ a => exact a.sm c
def sf (b : ℝ) (R : ℝ → ℝ) (F : Space → ℝ) (x : Space) : ℝ := if ‖x‖ < b then R ‖x‖ * F (‖x‖⁻¹ • x) else 0
theorem sf_rapid (b) {R F} (hR : Continuous R) (hF : Continuous F) : Rapid (sf b R F) := by
  refine ⟨Measurable.ite (measurableSet_lt (by fun_prop) (by fun_prop)) (by fun_prop) (by fun_prop), fun n => ?_⟩
  --> n : ℕ  ⊢ ∃ C, ∀ (x : Space), (1 + ‖x‖) ^ n * |sf b R F x| ≤ C
  obtain ⟨C, hC⟩ := ((isCompact_Icc (a := 0) (b := b)).prod (isCompact_closedBall (0:Space) 1)).exists_bound_of_continuousOn (f := fun p => (1+p.1)^n * |R p.1 * F p.2|) (by fun_prop)
  --> C : ℝ;  hC : ∀ x ∈ Set.Icc 0 b ×ˢ Metric.closedBall 0 1, ‖(1 + x.1) ^ n * |R x.1 * F x.2|‖ ≤ C
  refine ⟨|C|, fun x => ?_⟩
  --> x : Space  ⊢ (1 + ‖x‖) ^ n * |sf b R F x| ≤ |C|
  unfold sf; split_ifs with h
  --> h : ‖x‖ < b  ⊢ (1 + ‖x‖) ^ n * |R ‖x‖ * F (‖x‖⁻¹ • x)| ≤ |C|
  · exact (le_abs_self _).trans ((hC (‖x‖, ‖x‖⁻¹ • x) ⟨⟨norm_nonneg _, h.le⟩, by simp [norm_smul, inv_mul_le_one]⟩).trans (le_abs_self _))
  --> h : ¬‖x‖ < b  ⊢ (1 + ‖x‖) ^ n * |0| ≤ |C|
  · simp
theorem sf_polar {b R F} {g : Space → ℝ} (h : Integrable fun x => sf b R F x * g x) :
    ∫ x, sf b R F x * g x = ∫ r, r^2 * R r * ∫ ω, F ω * g (r • ω) ∂solidAngle ∂I0 0 b := by
  rw [integral_radius_solidAngle h]
  --> ⊢ ∫ (r : ℝ) in Set.Ioi 0, r ^ 2 * ∫ (ω : Space), sf b R F (r • ω) * g (r • ω) ∂solidAngle = …
  refine cut b fun r hr => ?_
  --> r : ℝ;  hr : 0 < r  ⊢ … = if r < b then … else 0
  rw [solidAngle_congr (g := fun ω => (if r < b then R r else 0) * (F ω * g (r • ω))), integral_const_mul]
  --> ⊢ r ^ 2 * ((if r < b then R r else 0) * ∫ (a : Space), F a * g (r • a) ∂solidAngle) = …
  · split_ifs <;> ring
  --> ⊢ ∀ (ω : Space), ‖ω‖ = 1 → sf b R F (r • ω) * g (r • ω) = (if r < b then R r else 0) * (F ω * g (r • ω))
  intro ω hω; /-> ω : Space;  hω : ‖ω‖ = 1 -/ simp [sf, norm_smul, hω, abs_of_pos hr, hr.ne', mul_assoc]
theorem sf_int (b) {R F} (hR : Continuous R) (hF : Continuous F) : ∫ x, sf b R F x = (∫ r, r^2 * R r ∂I0 0 b) * ∫ ω, F ω ∂solidAngle := by
  simpa [integral_mul_const] using sf_polar (b := b) (g := fun _ => 1) ((sf_rapid b hR hF).integrable.mul_const _)
theorem rot_inv {F : Space → ℝ} (hF : Continuous F) (T : Space ≃ₗᵢ[ℝ] Space) : ∫ ω, F (T ω) ∂solidAngle = ∫ ω, F ω ∂solidAngle := by
  have := T.measurePreserving.integral_comp T.toHomeomorph.measurableEmbedding (sf 1 (fun _ => 1) F)
  have e (x) : sf 1 (fun _ => 1) F (T x) = sf 1 (fun _ => 1) (fun x => F (T x)) x := by simp [sf]
  simp only [e] at this
  rw [sf_int, sf_int] at this
  · simp only [mul_one, (hpow zero_le_one 2).e] at this; norm_num at this; exact this
  all_goals fun_prop
theorem hS {f : Space → ℝ} (h : Continuous f) : Has solidAngle f (∫ x, f x ∂solidAngle) := .of (integrable_solidAngle h)
theorem pol_z {d A} (h : Pol d A) {f : ℝ → ℝ} (hf : Continuous f) (o : ∀ n ≤ d, Has (I0 (-1) 1) (fun t => t^n * f t) 0) :
    Has solidAngle (fun ω => A ω * f (ω 2)) 0 := by
  induction h with
  --> a✝¹ : Pol d f✝;  a✝ : Pol d g✝;  a : Has solidAngle (fun ω => f✝ ω * f (ω.ofLp 2)) 0
  --> b : Has solidAngle (fun ω => g✝ ω * f (ω.ofLp 2)) 0
  --> ⊢ Has solidAngle (fun ω => (fun x => f✝ x + g✝ x) ω * f (ω.ofLp 2)) 0
  | add _ _ a b => exact (a.add b).to (fun x => by ring) (by simp)
  --> c : ℝ;  a✝ : Pol d f✝;  a : Has solidAngle (fun ω => f✝ ω * f (ω.ofLp 2)) 0
  --> ⊢ Has solidAngle (fun ω => (fun x => c * f✝ x) ω * f (ω.ofLp 2)) 0
  | sm c _ a => exact (a.mul c).to (fun x => by ring) (by simp)
  | m i j k h =>
    --> i j k : ℕ;  h : i + j + k ≤ d  ⊢ Has solidAngle (fun ω => mon i j k ω * f (ω.ofLp 2)) 0
    refine ⟨integrable_solidAngle (by fun_prop), ?_⟩
    --> ⊢ ∫ (x : Space), mon i j k x * f (x.ofLp 2) ∂solidAngle = 0
    rw [integral_solidAngle (by fun_prop)]
    --> ⊢ ∫ (θ : ℝ) in 0..π, ∫ (φ : ℝ) in -π..π, sin θ * (mon i j k (direction θ φ) * f ((direction θ φ).ofLp 2)) = 0
    have e (θ φ) : sin θ * (mon i j k (direction θ φ) * f (direction θ φ 2)) = (sin θ^(i+j) * cos θ^k * f (cos θ) * sin θ) * (cos φ^i * sin φ^j) := by
      simp [mon, direction]; /-> ⊢ sin θ * ((sin θ * cos φ) ^ i * (sin θ * sin φ) ^ j * cos θ ^ k * f (cos θ)) = … -/ ring
    simp only [e]
    --> ⊢ ∫ (θ : ℝ) in 0..π, ∫ (φ : ℝ) in -π..π, sin θ ^ (i + j) * cos θ ^ k * f (cos θ) * sin θ * (cos φ ^ i * sin φ ^ j) = 0
    simp only [intervalIntegral.integral_const_mul (_ * sin _), intervalIntegral.integral_mul_const]
    --> ⊢ (∫ (x : ℝ) in 0..π, sin x ^ (i + j) * cos x ^ k * f (cos x) * sin x) * ∫ (x : ℝ) in -π..π, cos x ^ i * sin x ^ j = 0
    rcases Nat.even_or_odd' (i+j) with ⟨m, hm | hm⟩
    --> m : ℕ;  hm : i + j = 2 * m
    · have z (m) : ∀ k, 2*m+k ≤ d → Has (I0 (-1) 1) (fun t => (1-t^2)^m * t^k * f t) 0 := by
        induction m with
        --> hm : i + j = 2 * m
        --> ⊢ ∀ (k : ℕ), 2 * 0 + k ≤ d → Has (I0 (-1) 1) (fun t => (1 - t ^ 2) ^ 0 * t ^ k * f t) 0
        | zero => simpa using o
        --> ih : ∀ (k : ℕ), 2 * m + k ≤ d → Has (I0 (-1) 1) (fun t => (1 - t ^ 2) ^ m * t ^ k * f t) 0
        --> ⊢ ∀ (k : ℕ), 2 * (m + 1) + k ≤ d → Has (I0 (-1) 1) (fun t => (1 - t ^ 2) ^ (m + 1) * t ^ k * f t) 0
        | succ m ih => exact fun k hk => ((ih k (by omega)).sub (ih (k+2) (by omega))).to (fun t => by ring) (by simp)
      have := intervalIntegral.integral_comp_mul_deriv (a := π) (b := 0) (g := fun t => (1-t^2)^m * t^k * f t) (fun x _ => hasDerivAt_cos x) (by fun_prop) (by fun_prop)
      --> this : ∫ (x : ℝ) in π..0, ((fun t => (1 - t ^ 2) ^ m * t ^ k * f t) ∘ cos) x * -sin x = ∫ (x : ℝ) in cos π..cos 0, (1 - x ^ 2) ^ m * x ^ k * f x
      rw [cos_pi, cos_zero, ← I0e (a := -1) (by norm_num), (z m k (by omega)).e, intervalIntegral.integral_symm] at this
      --> this : -∫ (x : ℝ) in 0..π, ((fun t => (1 - t ^ 2) ^ m * t ^ k * f t) ∘ cos) x * -sin x = 0
      apply mul_eq_zero_of_left
      --> ⊢ ∫ (x : ℝ) in 0..π, sin x ^ (i + j) * cos x ^ k * f (cos x) * sin x = 0
      simpa [hm, pow_mul, sin_sq] using this
    --> m : ℕ;  hm : i + j = 2 * m + 1
    · apply mul_eq_zero_of_right
      --> ⊢ ∫ (x : ℝ) in -π..π, cos x ^ i * sin x ^ j = 0
      have a := intervalIntegral.integral_comp_add_right (a := -π) (b := 0) (fun φ => cos φ^i * sin φ^j) π
      --> a : ∫ (x : ℝ) in -π..0, cos (x + π) ^ i * sin (x + π) ^ j = ∫ (x : ℝ) in -π + π..0 + π, cos x ^ i * sin x ^ j
      have b (x y : ℝ) : (-x)^i * (-y)^j = -(x^i*y^j) := by
        have : (-1:ℝ)^(i+j) = -1 := by simp [hm, pow_succ]
        rw [neg_pow x, neg_pow y]; /-> ⊢ (-1) ^ i * x ^ i * ((-1) ^ j * y ^ j) = -(x ^ i * y ^ j) -/ linear_combination x^i*y^j*this
      simp [b] at a
      --> a : -∫ (x : ℝ) in -π..0, cos x ^ i * sin x ^ j = ∫ (x : ℝ) in 0..π, cos x ^ i * sin x ^ j
      rw [← intervalIntegral.integral_add_adjacent_intervals (b := 0)]
      --> ⊢ (∫ (x : ℝ) in -π..0, cos x ^ i * sin x ^ j) + ∫ (x : ℝ) in 0..π, cos x ^ i * sin x ^ j = 0
      · linarith
      --> ⊢ IntervalIntegrable (fun x => cos x ^ i * sin x ^ j) volume (-π) 0
      all_goals exact Continuous.intervalIntegrable (by fun_prop) _ _
theorem pol_v {d A} (h : Pol d A) {f : ℝ → ℝ} (hf : Continuous f) (o : ∀ n ≤ d, Has (I0 (-1) 1) (fun t => t^n * f t) 0)
    {v : Space} (hv : ‖v‖ = 1) : Has solidAngle (fun ω => A ω * f (inner ℝ v ω)) 0 := by
  have := h.c
  --> this : Continuous A
  obtain ⟨T, rfl⟩ : ∃ T : Space ≃ₗᵢ[ℝ] Space, T (unit 2) = v := ⟨_, Submodule.reflection_sub (by simp [unit, hv])⟩
  --> ⊢ Has solidAngle (fun ω => A ω * f (inner ℝ (T (unit 2)) ω)) 0
  refine ⟨integrable_solidAngle (by fun_prop), ?_⟩
  --> ⊢ ∫ (x : Space), A x * f (inner ℝ (T (unit 2)) x) ∂solidAngle = 0
  rw [← rot_inv (by fun_prop) T, ← (pol_z (h.rot T) hf o).e]
  --> ⊢ ∫ (ω : Space), A (T ω) * f (inner ℝ (T (unit 2)) (T ω)) ∂solidAngle = ∫ (x : Space), A (T x) * f (x.ofLp 2) ∂solidAngle
  simp [unit, EuclideanSpace.inner_single_left]
theorem pd_mon (i j k) (v x : Space) : pd v (mon i j k) x = v 0 * i * mon (i-1) j k x + v 1 * j * mon i (j-1) k x + v 2 * k * mon i j (k-1) x := by
  have a (k) := ((hasDerivAt_id' (0:ℝ)).mul_const (v k)).const_add (x k)
  refine pd_of_line (by unfold mon; fun_prop) (((((a 0).fun_pow i).fun_mul ((a 1).fun_pow j)).fun_mul ((a 2).fun_pow k)).congr_deriv ?_)
  simp [mon]; ring
theorem mon_int (i j k) : Has solidAngle (mon i j k) (smom i j k) := by
  have E (i j k) (x : Space) : pd x (mon i j k) x = (i+j+k) * mon i j k x := by
    rw [pd_mon]; /-> ⊢ x.ofLp 0 * ↑i * mon (i - 1) j k x + x.ofLp 1 * ↑j * mon i (j - 1) k x + x.ofLp 2 * ↑k * mon i j (k - 1) x = (↑i + ↑j + ↑k) * mon i j k x -/ cases i <;> cases j <;> cases k <;> simp [mon] <;> ring
  have R (i j k : ℕ) (q : Fin 3) (c : ℝ) (f g : Space → ℝ) (v w) (a : Has solidAngle f v) (b : Continuous g)
      (h1 : ∀ x, pd (unit q) (mon i j k) x = c * f x) (h2 : ∀ x : Space, x q * mon i j k x = g x) (h3 : c * v = (i+j+k+2) * w) : Has solidAngle g w := by
    have := solidAngle_by_parts (f := mon i j k) (by unfold mon; fun_prop) (unit q)
    --> this : ∫ (ω : Space), pd (unit q) (mon i j k) ω - inner ℝ (unit q) ω * (pd ω (mon i j k) ω + 2 * mon i j k ω) ∂solidAngle = 0
    rw [(((a.mul c).sub ((hS b).mul (i+j+k+2))).to (fun x => by
      --> x : Space
      --> ⊢ c * f x - (↑i + ↑j + ↑k + 2) * g x = pd (unit q) (mon i j k) x - inner ℝ (unit q) x * (pd x (mon i j k) x + 2 * mon i j k x)
      rw [E, h1, ← h2]; simp [unit, EuclideanSpace.inner_single_left]; ring) rfl).e] at this
    --> this : c * v - (↑i + ↑j + ↑k + 2) * ∫ (x : Space), g x ∂solidAngle = 0
    exact ⟨(hS b).i, mul_left_cancel₀ (a := (i+j+k+2:ℝ)) (by positivity) (by linarith)⟩
  have A (n : ℕ) : dfa (n+1) = n * dfa (n-1) := by rw [dfa]; /-> ⊢ (if n + 1 = 0 then 1 else if n + 1 = 1 then 0 else (↑(n + 1) - 1) * dfa (n + 1 - 2)) = ↑n * dfa (n - 1) -/ cases n <;> simp
  have B (i m n p : ℕ) (h : i ≠ 0 → n = m+2 ∧ p = m+1) (x : ℝ) : i * x / dfb m = (p+2) * (i*x / dfb n) := by
    by_cases z : i = 0
    --> z : i = 0
    · simp [z]
    --> z : ¬i = 0
    obtain ⟨rfl, rfl⟩ := h z
    --> h : i ≠ 0 → m + 2 = m + 2 ∧ m + 1 = m + 1  ⊢ ↑i * x / dfb m = (↑(m + 1) + 2) * (↑i * x / dfb (m + 2))
    rw [dfb.eq_1 (m+2)]; simp; field_simp; /-> ⊢ x * (↑m + 2 + 1) / dfb m = x * (↑m + 1 + 2) / dfb m -/ ring
  induction' h : i+j+k using Nat.strong_induction_on with n ih generalizing i j k
  --> n : ℕ;  ih : ∀ m < n, ∀ (i j k : ℕ), i + j + k = m → Has solidAngle (mon i j k) (smom i j k)
  --> h : i + j + k = n
  rcases i with _ | i
  swap
  --> h : i + 1 + j + k = n  ⊢ Has solidAngle (mon (i + 1) j k) (smom (i + 1) j k)
  · refine R i j k 0 i _ _ _ _ (ih _ (by omega) (i-1) j k rfl) (mon_c ..) (by simp [pd_mon, unit]) (fun x => by unfold mon; ring) ?_
    --> ⊢ ↑i * smom (i - 1) j k = (↑i + ↑j + ↑k + 2) * smom (i + 1) j k
    have := B i (i-1+j+k) (i+1+j+k) (i+j+k) (by omega) (4*π*dfa (i-1)*dfa j*dfa k)
    --> this : ↑i * (4 * π * dfa (i - 1) * dfa j * dfa k) / dfb (i - 1 + j + k) = (↑(i + j + k) + 2) * (↑i * (4 * π * dfa (i - 1) * dfa j * dfa k) / dfb (i + 1 + j + k))
    simp only [smom, A]; push_cast at this ⊢; /-> this : … = (↑i + ↑j + ↑k + 2) * …  ⊢ ↑i * (4 * π * dfa (i - 1) * dfa j * dfa k / dfb (i - 1 + j + k)) = (↑i + ↑j + ↑k + 2) * (4 * π * (↑i * dfa (i - 1)) * dfa j * dfa k / dfb (i + 1 + j + k)) -/ linear_combination this
  --> h : 0 + j + k = n  ⊢ Has solidAngle (mon 0 j k) (smom 0 j k)
  rcases j with _ | j
  swap
  --> h : 0 + (j + 1) + k = n  ⊢ Has solidAngle (mon 0 (j + 1) k) (smom 0 (j + 1) k)
  · refine R 0 j k 1 j _ _ _ _ (ih _ (by omega) 0 (j-1) k rfl) (mon_c ..) (by simp [pd_mon, unit]) (fun x => by unfold mon; ring) ?_
    --> ⊢ ↑j * smom 0 (j - 1) k = (↑0 + ↑j + ↑k + 2) * smom 0 (j + 1) k
    have := B j (0+(j-1)+k) (0+(j+1)+k) (j+k) (by omega) (4*π*dfa (j-1)*dfa 0*dfa k)
    --> this : ↑j * (4 * π * dfa (j - 1) * dfa 0 * dfa k) / dfb (0 + (j - 1) + k) = (↑(j + k) + 2) * (↑j * (4 * π * dfa (j - 1) * dfa 0 * dfa k) / dfb (0 + (j + 1) + k))
    simp only [smom, A]; push_cast at this ⊢; /-> this : … = (↑j + ↑k + 2) * …  ⊢ ↑j * (4 * π * dfa 0 * dfa (j - 1) * dfa k / dfb (0 + (j - 1) + k)) = (0 + ↑j + ↑k + 2) * (4 * π * dfa 0 * (↑j * dfa (j - 1)) * dfa k / dfb (0 + (j + 1) + k)) -/ linear_combination this
  --> h : 0 + 0 + k = n  ⊢ Has solidAngle (mon 0 0 k) (smom 0 0 k)
  rcases k with _ | k
  swap
  --> h : 0 + 0 + (k + 1) = n  ⊢ Has solidAngle (mon 0 0 (k + 1)) (smom 0 0 (k + 1))
  · refine R 0 0 k 2 k _ _ _ _ (ih _ (by omega) 0 0 (k-1) rfl) (mon_c ..) (by simp [pd_mon, unit]) (fun x => by unfold mon; ring) ?_
    --> ⊢ ↑k * smom 0 0 (k - 1) = (↑0 + ↑0 + ↑k + 2) * smom 0 0 (k + 1)
    have := B k (0+0+(k-1)) (0+0+(k+1)) k (by omega) (4*π*dfa (k-1)*dfa 0*dfa 0)
    --> this : ↑k * (4 * π * dfa (k - 1) * dfa 0 * dfa 0) / dfb (0 + 0 + (k - 1)) = (↑k + 2) * (↑k * (4 * π * dfa (k - 1) * dfa 0 * dfa 0) / dfb (0 + 0 + (k + 1)))
    simp only [smom, A]; push_cast at this ⊢; /-> this : … / dfb (0 + (k - 1)) = (↑k + 2) * (… / dfb (0 + (k + 1)))  ⊢ ↑k * (4 * π * dfa 0 * dfa 0 * dfa (k - 1) / dfb (0 + (k - 1))) = (0 + 0 + ↑k + 2) * (4 * π * dfa 0 * dfa 0 * (↑k * dfa (k - 1)) / dfb (0 + (k + 1))) -/ linear_combination this
  --> h : 0 + 0 + 0 = n  ⊢ Has solidAngle (mon 0 0 0) (smom 0 0 0)
  refine ⟨(hS (mon_c ..)).i, ?_⟩
  --> ⊢ ∫ (x : Space), mon 0 0 0 x ∂solidAngle = smom 0 0 0
  rw [integral_solidAngle (mon_c ..)]; simp [mon, smom, dfa, dfb]; /-> ⊢ (π + π) * (1 + 1) = 4 * π -/ ring
def mz (a : ℕ) : ℤ := (a:ℤ) - ctr a
def Y (a : ℕ) : Space → ℝ := solidHarmonic (ll a) (mz a)
@[fun_prop] theorem Y_c (a) : Continuous (Y a) := by unfold Y; /-> ⊢ Continuous (solidHarmonic (ll a) (mz a)) -/ fun_prop
theorem mz_mem : ∀ a < 36, mz a ∈ Icc (-(ll a) : ℤ) (ll a) := by decide
theorem ma_le : ∀ a < 36, ma a ≤ ll a ∧ ll a ≤ 5 := by decide
theorem Y_on {a b} (ha : a < 36) (hb : b < 36) : Has solidAngle (fun ω => Y a ω * Y b ω) (if a = b then 1 else 0) := by
  refine ⟨integrable_solidAngle (by fun_prop), ?_⟩
  --> ⊢ ∫ (x : Space), Y a x * Y b x ∂solidAngle = if a = b then 1 else 0
  unfold Y; rw [solidHarmonic_orthonormal (mz_mem a ha) (mz_mem b hb)]
  --> ⊢ (if ll a = ll b ∧ mz a = mz b then 1 else 0) = if a = b then 1 else 0
  refine if_congr ⟨fun ⟨h, k⟩ => ?_, by rintro rfl; simp⟩ rfl rfl
  --> x✝ : ll a = ll b ∧ mz a = mz b;  h : ll a = ll b;  k : mz a = mz b  ⊢ a = b
  simpa [mz, ctr, h] using k
def Yp (a : ℕ) (x : Space) : ℝ := ∑ k ∈ range (ll a - ma a + 1), ∑ u ∈ range (ma a + 1), ycf a k u * mon u (ma a - u) k x
theorem Yp_pol {a} (h : a < 36) : Pol 5 (Yp a) :=
  .sum _ fun k hk => .sum _ fun u hu => .sm _ (.m _ _ _ (by have := ma_le a h; /-> this : ma a ≤ ll a ∧ ll a ≤ 5  ⊢ u + (ma a - u) + k ≤ 5 -/ omega))
theorem leg (m j z) (h : m + j ≤ 5) : legendreFactor m z 1 j = ∑ k ∈ range (j+1), lcf m j k * z^k := by
  have : m ≤ 5 := by omega
  have : j ≤ 5 - m := by omega
  interval_cases m <;> interval_cases j <;> norm_num [legendreFactor, sum_range_succ, prod_range_succ, lcf, csn, Nat.factorial] <;> ring
theorem cxp (s m : ℕ) (x y : ℝ) : (Complex.I^s * (x + y*Complex.I)^m).re = ∑ u ∈ range (m+1), x^u*y^(m-u)*m.choose u * csn (s+(m-u)) := by
  have a (n) : csn n = (Complex.I^n).re := by
    rw [Complex.I_pow_eq_pow_mod, csn]
    --> ⊢ (if n % 4 = 0 then 1 else if n % 4 = 2 then -1 else 0) = (Complex.I ^ (n % 4)).re
    have : n % 4 < 4 := by omega
    interval_cases n % 4 <;> simp [pow_succ]
  rw [add_pow, mul_sum, Complex.re_sum]
  --> ⊢ ∑ i ∈ range (m + 1), (Complex.I ^ s * (↑x ^ i * (↑y * Complex.I) ^ (m - i) * ↑(m.choose i))).re = …
  refine sc fun u _ => ?_
  --> u : ℕ;  x✝ : u < m + 1
  --> ⊢ (Complex.I ^ s * (↑x ^ u * (↑y * Complex.I) ^ (m - u) * ↑(m.choose u))).re = …
  rw [a, ← Complex.re_ofReal_mul]; congr 1; push_cast; /-> ⊢ Complex.I ^ s * … = ↑x ^ u * ↑y ^ (m - u) * ↑(m.choose u) * Complex.I ^ (s + (m - u)) -/ ring
theorem Y_eq {a} (h : a < 36) {x : Space} (hx : ‖x‖ = 1) : Y a x = Yp a x := by
  have e1 : (mz a).natAbs = ma a := by unfold mz ma; /-> ⊢ (↑a - ↑(ctr a)).natAbs = a - ctr a + (ctr a - a) -/ omega
  have e2 : mz a = 0 ↔ a = ctr a := by unfold mz; /-> ⊢ ↑a - ↑(ctr a) = 0 ↔ a = ctr a -/ omega
  have e3 : (if 0 ≤ mz a then 1 else -Complex.I) = Complex.I^(if ctr a ≤ a then 0 else 3) := by simp [mz]
  have := ma_le a h
  --> this : ma a ≤ ll a ∧ ll a ≤ 5
  rw [Y, solidHarmonic, e1, e3, cxp, hx, one_pow, leg _ _ _ (by omega), sum_mul_sum]
  --> ⊢ √((2 * ↑(ll a) + 1) * ↑(ll a - ma a).factorial / ((if mz a = 0 then 4 else 2) * π * ↑(ll a + ma a).factorial)) * ∑ i ∈ range (ll a - ma a + 1), ∑ j ∈ range (ma a + 1), lcf (ma a) (ll a - ma a) i * x.ofLp 2 ^ i * (x.ofLp 0 ^ j * x.ofLp 1 ^ (ma a - j) * ↑((ma a).choose j) * csn ((if ctr a ≤ a then 0 else 3) + (ma a - j))) = Yp a x
  simp only [mul_sum, Yp, ycf, mon, e2]; push_cast; sring
theorem ymom_has {a c} (ha : a < 36) (hc : c < 36) (i j k) : Has solidAngle (fun x => Y a x * Y c x * mon i j k x) (ymom a c i j k) := by
  refine ⟨integrable_solidAngle (by fun_prop), ?_⟩
  --> ⊢ ∫ (x : Space), Y a x * Y c x * mon i j k x ∂solidAngle = ymom a c i j k
  refine Eq.trans (solidAngle_congr fun x hx => ?_) (Has.sum _ fun s _ => Has.sum _ fun u _ => Has.sum _ fun t _ => Has.sum _ fun v _ => (mon_int _ _ _).mul _).e
  --> x : Space;  hx : ‖x‖ = 1
  --> ⊢ Y a x * Y c x * mon i j k x = ∑ i_1 ∈ range (ll a - ma a + 1), ∑ i_2 ∈ range (ma a + 1), ∑ i_3 ∈ range (ll c - ma c + 1), ∑ i_4 ∈ range (ma c + 1), ycf a i_1 i_2 * ycf c i_3 i_4 * mon (i_2 + i_4 + i) (ma a - i_2 + (ma c - i_4) + j) (i_1 + i_3 + k) x
  rw [Y_eq ha hx, Y_eq hc hx, mul_assoc, Yp]
  --> ⊢ (∑ k ∈ range (ll a - ma a + 1), ∑ u ∈ range (ma a + 1), ycf a k u * mon u (ma a - u) k x) * (Yp c x * mon i j k x) = …
  simp only [sum_mul]; simp only [Yp, sum_mul]; simp only [mul_sum, mon]; sring
def Bn (b d n : ℕ) (v : Space) : ℝ := ∑ i ∈ range (n+1), ∑ j ∈ range (i+1), trin n i j * ymom b d j (i-j) (n-i) * mon j (i-j) (n-i) v
theorem Bn_has {b d} (hb : b < 36) (hd : d < 36) (n) (v : Space) : Has solidAngle (fun x => Y b x * Y d x * inner ℝ v x ^ n) (Bn b d n v) := by
  refine (Has.sum (n+1) fun i _ => Has.sum (i+1) fun j _ => (ymom_has hb hd j (i-j) (n-i)).mul (trin n i j * mon j (i-j) (n-i) v)).to (fun x => ?_) (by unfold Bn; /-> ⊢ ∑ i ∈ range (n + 1), ∑ i_1 ∈ range (i + 1), trin n i i_1 * mon i_1 (i - i_1) (n - i) v * ymom b d i_1 (i - i_1) (n - i) = ∑ i ∈ range (n + 1), ∑ j ∈ range (i + 1), trin n i j * ymom b d j (i - j) (n - i) * mon j (i - j) (n - i) v -/ sring)
  --> x : Space
  --> ⊢ ∑ i ∈ range (n + 1), ∑ i_1 ∈ range (i + 1), trin n i i_1 * mon i_1 (i - i_1) (n - i) v * (Y b x * Y d x * mon i_1 (i - i_1) (n - i) x) = Y b x * Y d x * inner ℝ v x ^ n
  have : inner ℝ v x = x 0*v 0+x 1*v 1+x 2*v 2 := by simp [PiLp.inner_apply, Fin.sum_univ_three]
  simp only [this, add_pow, sum_mul, mul_sum, trin, mon]; sring
theorem BB_has {a c} (ha : a < 36) (hc : c < 36) (b d n) : Has solidAngle (fun x => Y a x * Y c x * Bn b d n x) (BB a c b d n) := by
  refine (Has.sum (n+1) fun i _ => Has.sum (i+1) fun j _ => (ymom_has ha hc j (i-j) (n-i)).mul (trin n i j * ymom b d j (i-j) (n-i))).to (fun x => ?_) rfl
  --> x : Space
  --> ⊢ ∑ i ∈ range (n + 1), ∑ i_1 ∈ range (i + 1), trin n i i_1 * ymom b d i_1 (i - i_1) (n - i) * (Y a x * Y c x * mon i_1 (i - i_1) (n - i) x) = Y a x * Y c x * Bn b d n x
  simp only [Bn, mul_sum]; /-> ⊢ … = ∑ x_1 ∈ range (n + 1), ∑ i ∈ range (x_1 + 1), Y a x * Y c x * (trin n x_1 i * ymom b d i (x_1 - i) (n - x_1) * mon i (x_1 - i) (n - x_1) x) -/ sring
end Ne13
end
end

-- Module Two
def Two.Facts : Prop :=
  (∀ «i» : ℕ, «i» < (11 : ℕ) → (∀ «m» : ℕ, «m» < (11 : ℕ) → ((∑ «n» ∈ Finset.range (11 : ℕ), ((((14549535 : ℝ) * ((1 : ℝ) + ((-(1 : ℝ)) ^ («i» + «n»)))) / (((Nat.cast («i» + «n») : ℝ)) + (1 : ℝ))) * (Numerics.«Hinv» «n» «m»))) = ((Nat.cast (if («i» = «m») then (14549535 : ℕ) else (0 : ℕ)) : ℝ))))) ∧
  True
section
noncomputable section
namespace Ne13
open QM Numerics Finset
set_option maxHeartbeats 1000000
theorem rb0 : 0 < rb := by norm_num [rb]
abbrev IR := I0 0 rb
theorem hpm (n : ℕ) : Has IR (fun r => r^n) (pm n) := (hpow rb0.le n).to (fun _ => rfl) (by simp [pm, rbp])
theorem hpv (k n m a b) : Has IR (fun r => r^k * (pv n a r * pv m b r)) (∑ i ∈ range n, a i * ∑ j ∈ range m, b j * pm (i+j+k)) :=
  (Has.sum n fun i _ => (Has.sum m fun j _ => (hpm (i+j+k)).mul (b j)).mul (a i)).to (fun r => by simp only [pv_mul, mul_sum]; sring) rfl
theorem htm (n : ℕ) : Has (I0 (-1) 1) (fun r => r^n) (tmom n) := (hpow (by norm_num) n).to (fun _ => rfl) (by simp [tmom, pow_succ])
theorem funk (H : Two.Facts) {b d} (hb : b < 36) (hd : d < 36) {f : ℝ → ℝ} (hf : Continuous f) {J : ℕ → ℝ}
    (hJ : ∀ n, Has (I0 (-1) 1) (fun t => t^n * f t) (J n)) {v : Space} (hv : ‖v‖ = 1) :
    ∫ x, Y b x * Y d x * f (inner ℝ v x) ∂solidAngle = ∑ n ∈ range 11, (∑ m ∈ range 11, Hinv n m * J m) * Bn b d n v := by
  let c := fun n => ∑ m ∈ range 11, Hinv n m * J m
  have := pol_v ((Yp_pol hb).mul (Yp_pol hd)) (f := fun t => f t - pv 11 c t) (by fun_prop) (fun i hi => by
    --> i : ℕ;  hi : i ≤ 5 + 5  ⊢ Has (I0 (-1) 1) (fun t => t ^ i * (f t - pv 11 c t)) 0
    refine ((hJ i).sub (Has.sum 11 fun n _ => (htm (i+n)).mul (c n))).to (fun t => ?_) ?_
    --> t : ℝ  ⊢ t ^ i * f t - ∑ i_1 ∈ range 11, c i_1 * t ^ (i + i_1) = t ^ i * (f t - pv 11 c t)
    · simp only [mul_sub, pv, mul_sum]; rw [sub_right_inj]; /-> ⊢ ∑ i_1 ∈ range 11, c i_1 * t ^ (i + i_1) = ∑ i_1 ∈ range 11, t ^ i * (c i_1 * t ^ i_1) -/ sring
    --> ⊢ J i - ∑ i_1 ∈ range 11, c i_1 * tmom (i + i_1) = 0
    simp only [c, sum_mul]; rw [sum_comm, sc (g := fun m => J m / 14549535 * if i = m then 14549535 else 0)]
    --> ⊢ (J i - ∑ i_1 ∈ range 11, J i_1 / 14549535 * if i = i_1 then 14549535 else 0) = 0
    · simp [show i < 11 by omega]
    --> ⊢ ∀ i_1 < 11, ∑ x ∈ range 11, Hinv x i_1 * J i_1 * tmom (i + x) = J i_1 / 14549535 * if i = i_1 then 14549535 else 0
    intro m hm
    --> m : ℕ;  hm : m < 11
    --> ⊢ ∑ x ∈ range 11, Hinv x m * J m * tmom (i + x) = J m / 14549535 * if i = m then 14549535 else 0
    have := H.1 i (by omega) m hm
    --> this : ∑ n ∈ range 11, 14549535 * (1 + (-1) ^ (i + n)) / (↑(i + n) + 1) * Hinv n m = ↑(if i = m then 14549535 else 0)
    push_cast at this
    --> this : ∑ x ∈ range 11, 14549535 * (1 + (-1) ^ (i + x)) / (↑i + ↑x + 1) * Hinv x m = if i = m then 14549535 else 0
    rw [← this, mul_sum]; simp only [tmom]; push_cast; sring) hv
  --> this : Has solidAngle (fun ω => Yp b ω * Yp d ω * (f (inner ℝ v ω) - pv 11 c (inner ℝ v ω))) 0
  refine Eq.trans (solidAngle_congr fun x hx => ?_) ((this.add (Has.sum 11 fun n _ => (Bn_has hb hd n v).mul (c n))).e.trans (zero_add _))
  --> x : Space;  hx : ‖x‖ = 1
  --> ⊢ Y b x * Y d x * f (inner ℝ v x) = Yp b x * Yp d x * (f (inner ℝ v x) - pv 11 c (inner ℝ v x)) + ∑ i ∈ range 11, c i * (Y b x * Y d x * inner ℝ v x ^ i)
  simp only [Y_eq hb hx, Y_eq hd hx, mul_left_comm (c _), ← mul_sum, pv]; /-> ⊢ Yp b x * Yp d x * f (inner ℝ v x) = Yp b x * Yp d x * (f (inner ℝ v x) - ∑ k ∈ range 11, c k * inner ℝ v x ^ k) + Yp b x * Yp d x * ∑ i ∈ range 11, c i * inner ℝ v x ^ i -/ ring
def dst (r s t : ℝ) : ℝ := √(max ((r-s)^2) (r^2+s^2-2*r*s*t))
theorem dst_c (e : ℕ) {r s} (h : r ≠ s) : Continuous fun t => dst r s t ^ e / dst r s t := by
  have := sub_ne_zero.2 h
  --> this : r - s ≠ 0
  unfold dst; /-> ⊢ Continuous fun t => √(max ((r - s) ^ 2) (r ^ 2 + s ^ 2 - 2 * r * s * t)) ^ e / √(max ((r - s) ^ 2) (r ^ 2 + s ^ 2 - 2 * r * s * t)) -/ fun_prop (disch := intros; /-> ⊢ √(max ((r - s) ^ 2) (r ^ 2 + s ^ 2 - 2 * r * s * x✝)) ≠ 0 -/ positivity)
def Tr (n e : ℕ) (r s : ℝ) : ℝ := ∑ i ∈ range (n+1), ∑ j ∈ range (e+1), Jc n e i j * if r < s then (r/s)^(i+j) * s^e / s else 0
theorem Jlt (n e : ℕ) {r s} (hr : 0 < r) (h : r < s) : Has (I0 (-1) 1) (fun t => t^n * (dst r s t ^ e / dst r s t)) (Tr n e r s) := by
  have hs := hr.trans h
  --> hs : 0 < s
  have c : Continuous fun t => t^n * (dst r s t ^ e / dst r s t) := (continuous_pow n).mul (dst_c e h.ne)
  refine ⟨I0i c, ?_⟩
  --> ⊢ ∫ (x : ℝ), x ^ n * (dst r s x ^ e / dst r s x) ∂I0 (-1) 1 = Tr n e r s
  have := intervalIntegral.integral_comp_mul_deriv (a := 1) (b := -1) (f := fun t => r/s/2*(-t^2+1) + -t) (f' := fun t => -(r/s*t+1))
    (fun t _ => ((((hasDerivAt_pow 2 t).fun_neg.add_const 1).const_mul (r/s/2)).fun_add (hasDerivAt_neg' t)).congr_deriv (by simp; ring)) (by fun_prop) c
  --> this : ∫ (x : ℝ) in 1..-1, ((fun t => t ^ n * (dst r s t ^ e / dst r s t)) ∘ fun t => r / s / 2 * (-t ^ 2 + 1) + -t) x * -(r / s * x + 1) = ∫ (x : ℝ) in r / s / 2 * (-1 ^ 2 + 1) + -1..r / s / 2 * (-(-1) ^ 2 + 1) + - -1, x ^ n * (dst r s x ^ e / dst r s x)
  simp only [neg_one_sq, one_pow, neg_add_cancel, mul_zero, zero_add, neg_neg] at this
  --> this : … = ∫ (t : ℝ) in -1..1, t ^ n * (dst r s t ^ e / dst r s t)
  rw [I0e (by norm_num), ← this, intervalIntegral.integral_symm, ← intervalIntegral.integral_neg, ← I0e (by norm_num)]
  --> ⊢ ∫ (x : ℝ), -(((fun t => t ^ n * (dst r s t ^ e / dst r s t)) ∘ fun t => r / s / 2 * (-t ^ 2 + 1) + -t) x * -(r / s * x + 1)) ∂I0 (-1) 1 = Tr n e r s
  refine ((Has.sum (n+1) fun i _ => Has.sum (e+1) fun j _ => (Has.sum (i+1) fun k _ => (htm (n-i+2*k+j)).mul (n.choose i * e.choose j * i.choose k * (-1)^(n-i+k) / 2^i)).mul ((r/s)^(i+j)*s^e/s)).ae (I0ae fun t a b => ?_) ?_).e
  --> t : ℝ;  a : -1 < t;  b : t < 1
  --> ⊢ ∑ i ∈ range (n + 1), ∑ i_1 ∈ range (e + 1), (r / s) ^ (i + i_1) * s ^ e / s * ∑ i_2 ∈ range (i + 1), ↑(n.choose i) * ↑(e.choose i_1) * ↑(i.choose i_2) * (-1) ^ (n - i + i_2) / 2 ^ i * t ^ (n - i + 2 * i_2 + i_1) = -(… t * -(r / s * t + 1))
  · have p : 0 ≤ r*(t+1) := mul_nonneg hr.le (by linarith)
    have q : 0 < r*t+s := by linarith
    have d : dst r s (r/s/2*(-t^2+1) + -t) = r*t+s := by
      rw [dst, show r^2+s^2-2*r*s*(r/s/2*(-t^2+1) + -t) = (r*t+s)^2 by field_simp; ring, max_eq_right (by nlinarith), Real.sqrt_sq q.le]
    trans (r/s/2*(-t^2+1) + -t)^n * ((r/s*t+1)^e * (s^e/s))
    --> ⊢ … = (r / s / 2 * (-t ^ 2 + 1) + -t) ^ n * ((r / s * t + 1) ^ e * (s ^ e / s))
    · rw [add_pow, sum_mul]; refine sc fun i _ => ?_
      --> i : ℕ;  x✝ : i < n + 1
      --> ⊢ … = (r / s / 2 * (-t ^ 2 + 1)) ^ i * (-t) ^ (n - i) * ↑(n.choose i) * ((r / s * t + 1) ^ e * (s ^ e / s))
      rw [add_pow, sum_mul, mul_sum]; refine sc fun j _ => ?_
      --> j : ℕ;  x✝ : j < e + 1
      --> ⊢ (r / s) ^ (i + j) * s ^ e / s * ∑ i_1 ∈ range (i + 1), ↑(n.choose i) * ↑(e.choose j) * ↑(i.choose i_1) * (-1) ^ (n - i + i_1) / 2 ^ i * t ^ (n - i + 2 * i_1 + j) = … * ((r / s * t) ^ j * 1 ^ (e - j) * ↑(e.choose j) * (s ^ e / s))
      rw [mul_pow, add_pow, div_pow _ 2]; simp only [mul_sum, sum_mul]; refine sc fun k _ => ?_
      --> k : ℕ;  x✝ : k < i + 1
      --> ⊢ (r / s) ^ (i + j) * s ^ e / s * (↑(n.choose i) * ↑(e.choose j) * ↑(i.choose k) * (-1) ^ (n - i + k) / 2 ^ i * t ^ (n - i + 2 * k + j)) = (r / s) ^ i / 2 ^ i * ((-t ^ 2) ^ k * 1 ^ (i - k) * ↑(i.choose k)) * (-t) ^ (n - i) * ↑(n.choose i) * …
      rw [neg_pow t, neg_pow (t^2)]; /-> ⊢ … = (r / s) ^ i / 2 ^ i * ((-1) ^ k * (t ^ 2) ^ k * 1 ^ (i - k) * ↑(i.choose k)) * ((-1) ^ (n - i) * t ^ (n - i)) * ↑(n.choose i) * … -/ ring
    --> ⊢ (r / s / 2 * (-t ^ 2 + 1) + -t) ^ n * ((r / s * t + 1) ^ e * (s ^ e / s)) = …
    · simp only [Function.comp, d]
      --> ⊢ … = -((r / s / 2 * (-t ^ 2 + 1) + -t) ^ n * ((r * t + s) ^ e / (r * t + s)) * -(r / s * t + 1))
      rw [show r/s*t+1 = (r*t+s)/s by field_simp, div_pow]
      --> ⊢ (r / s / 2 * (-t ^ 2 + 1) + -t) ^ n * ((r * t + s) ^ e / s ^ e * (s ^ e / s)) = -(… * -((r * t + s) / s))
      generalize (_ : ℝ)^n = z
      --> z : ℝ
      --> ⊢ z * ((r * t + s) ^ e / s ^ e * (s ^ e / s)) = -(z * ((r * t + s) ^ e / (r * t + s)) * -((r * t + s) / s))
      field_simp
  --> ⊢ ∑ i ∈ range (n + 1), ∑ i_1 ∈ range (e + 1), (r / s) ^ (i + i_1) * s ^ e / s * ∑ i_2 ∈ range (i + 1), ↑(n.choose i) * ↑(e.choose i_1) * ↑(i.choose i_2) * (-1) ^ (n - i + i_2) / 2 ^ i * tmom (n - i + 2 * i_2 + i_1) = Tr n e r s
  · simp only [Tr, if_pos h, Jc]; /-> ⊢ … = ∑ x ∈ range (n + 1), ∑ j ∈ range (e + 1), (∑ k ∈ range (x + 1), ↑(n.choose x) * ↑(e.choose j) * ↑(x.choose k) * (-1) ^ (n - x + k) / 2 ^ x * tmom (n - x + 2 * k + j)) * ((r / s) ^ (x + j) * s ^ e / s) -/ exact sc fun i _ => sc fun j _ => mul_comm _ _
theorem Jall (n e : ℕ) {r s} (hr : 0 < r) (hs : 0 < s) (h : r ≠ s) : Has (I0 (-1) 1) (fun t => t^n * (dst r s t ^ e / dst r s t)) (Tr n e r s + Tr n e s r) := by
  rcases h.lt_or_gt with h | h
  --> h : r < s
  · exact (Jlt n e hr h).to (fun _ => rfl) (by simp [Tr, h.not_gt])
  --> h : s < r
  · exact (Jlt n e hs h).to (fun t => by rw [show dst s r t = dst r s t by unfold dst; congr 2 <;> ring]) (by simp [Tr, h.not_gt])
theorem tri (a b j e : ℕ) : Has (IR.prod IR) (fun p => p.1^(a+2) * p.2^(b+2) * if p.1 < p.2 then (p.1/p.2)^j * p.2^e / p.2 else 0) (pm (a+b+e+4) / (a+j+3)) := by
  have i : Integrable (fun p : ℝ × ℝ => p.1^(a+2) * p.2^(b+2) * if p.1 < p.2 then (p.1/p.2)^j * p.2^e / p.2 else 0) (IR.prod IR) := by
    refine ((hpm (a+2)).i.mul_prod (hpm (b+1+e)).i).mono' (Measurable.aestronglyMeasurable (.mul (by fun_prop) (.ite (measurableSet_lt measurable_fst measurable_snd) (by fun_prop) (by fun_prop)))) ?_
    --> ⊢ ∀ᵐ (a_1 : ℝ × ℝ) ∂IR.prod IR, ‖a_1.1 ^ (a + 2) * a_1.2 ^ (b + 2) * if a_1.1 < a_1.2 then (a_1.1 / a_1.2) ^ j * a_1.2 ^ e / a_1.2 else 0‖ ≤ a_1.1 ^ (a + 2) * a_1.2 ^ (b + 1 + e)
    have z : ∀ᵐ r ∂IR, 0 < r := I0ae fun _ h _ => h
    filter_upwards [Measure.quasiMeasurePreserving_fst.ae z, Measure.quasiMeasurePreserving_snd.ae z] with p h1 h2
    --> p : ℝ × ℝ;  h1 : 0 < p.1;  h2 : 0 < p.2
    --> ⊢ ‖p.1 ^ (a + 2) * p.2 ^ (b + 2) * if p.1 < p.2 then (p.1 / p.2) ^ j * p.2 ^ e / p.2 else 0‖ ≤ p.1 ^ (a + 2) * p.2 ^ (b + 1 + e)
    rw [Real.norm_of_nonneg (by positivity)]
    --> ⊢ (p.1 ^ (a + 2) * p.2 ^ (b + 2) * …) ≤ p.1 ^ (a + 2) * p.2 ^ (b + 1 + e)
    split_ifs with h
    --> h : p.1 < p.2
    --> ⊢ p.1 ^ (a + 2) * p.2 ^ (b + 2) * ((p.1 / p.2) ^ j * p.2 ^ e / p.2) ≤ p.1 ^ (a + 2) * p.2 ^ (b + 1 + e)
    · grw [show (p.1/p.2)^j ≤ 1 from pow_le_one₀ (by positivity) ((div_le_one h2).2 h.le)]
      --> ⊢ p.1 ^ (a + 2) * p.2 ^ (b + 2) * (1 * p.2 ^ e / p.2) ≤ p.1 ^ (a + 2) * p.2 ^ (b + 1 + e)
      apply le_of_eq; field_simp; /-> ⊢ p.2 ^ (b + 2) * p.2 ^ e = p.2 * p.2 ^ (b + 1 + e) -/ ring
    --> h : ¬p.1 < p.2  ⊢ p.1 ^ (a + 2) * p.2 ^ (b + 2) * 0 ≤ p.1 ^ (a + 2) * p.2 ^ (b + 1 + e)
    · rw [mul_zero]; /-> ⊢ 0 ≤ p.1 ^ (a + 2) * p.2 ^ (b + 1 + e) -/ positivity
  refine ⟨i, ?_⟩
  --> ⊢ ∫ (x : ℝ × ℝ), x.1 ^ (a + 2) * x.2 ^ (b + 2) * if x.1 < x.2 then (x.1 / x.2) ^ j * x.2 ^ e / x.2 else 0 ∂IR.prod IR = pm (a + b + e + 4) / (↑a + ↑j + 3)
  rw [integral_prod_symm _ i]
  --> ⊢ ∫ (y : ℝ), ∫ (x : ℝ), (x, y).1 ^ (a + 2) * (x, y).2 ^ (b + 2) * if (x, y).1 < (x, y).2 then ((x, y).1 / (x, y).2) ^ j * (x, y).2 ^ e / (x, y).2 else 0 ∂IR ∂IR = pm (a + b + e + 4) / (↑a + ↑j + 3)
  refine (((hpm (a+b+e+4)).mul (1/(a+j+3))).ae (I0ae fun s h0 h1 => ?_) (by ring)).e
  --> s : ℝ;  h0 : 0 < s;  h1 : s < rb
  --> ⊢ 1 / (↑a + ↑j + 3) * s ^ (a + b + e + 4) = ∫ (x : ℝ), (x, s).1 ^ (a + 2) * (x, s).2 ^ (b + 2) * if (x, s).1 < (x, s).2 then ((x, s).1 / (x, s).2) ^ j * (x, s).2 ^ e / (x, s).2 else 0 ∂IR
  symm
  --> ⊢ … = 1 / (↑a + ↑j + 3) * s ^ (a + b + e + 4)
  rw [IR, ← cut rb (fun _ _ => rfl), cut s (g := fun r => (s^(b+2)*s^e/s/s^j) * r^(a+2+j)), ((hpow h0.le _).mul _).e]
  --> ⊢ s ^ (b + 2) * s ^ e / s / s ^ j * ((s ^ (a + 2 + j + 1) - 0 ^ (a + 2 + j + 1)) / (↑(a + 2 + j) + 1)) = …
  · simp; field_simp; /-> ⊢ s ^ (b + 2) * s ^ e * s ^ (a + 2 + j + 1) * (↑a + ↑j + 3) = s * s ^ j * (↑a + 2 + ↑j + 1) * s ^ (a + b + e + 4) -/ ring
  --> ⊢ ∀ (r : ℝ), 0 < r → (if r < rb then (r, s).1 ^ (a + 2) * (r, s).2 ^ (b + 2) * if (r, s).1 < (r, s).2 then ((r, s).1 / (r, s).2) ^ j * (r, s).2 ^ e / (r, s).2 else 0 else 0) = if r < s then s ^ (b + 2) * s ^ e / s / s ^ j * r ^ (a + 2 + j) else 0
  intro r _; dsimp only; /-> r : ℝ;  a✝ : 0 < r  ⊢ (if r < rb then r ^ (a + 2) * s ^ (b + 2) * if r < s then (r / s) ^ j * s ^ e / s else 0 else 0) = … -/ split_ifs <;> first | ring1 | linarith
theorem tri2 (n e a b : ℕ) : Has (IR.prod IR) (fun p => p.1^(a+2) * p.2^(b+2) * Tr n e p.1 p.2) (pm (a+b+e+4) * Jh n e a) :=
  (Has.sum (n+1) fun i _ => Has.sum (e+1) fun j _ => (tri a b (i+j) e).mul (Jc n e i j)).to (fun p => by simp only [Tr, mul_sum]; sring) (by simp only [Jh, mul_sum]; push_cast; /-> ⊢ ∑ x ∈ range (n + 1), ∑ x_1 ∈ range (e + 1), Jc n e x x_1 * (pm (a + b + e + 4) / (↑a + (↑x + ↑x_1) + 3)) = ∑ x ∈ range (n + 1), ∑ x_1 ∈ range (e + 1), pm (a + b + e + 4) * (Jc n e x x_1 / (↑a + (↑x + ↑x_1) + 3)) -/ sring)
def KK (E : ℕ) (v : ℕ → ℝ) (n a b : ℕ) : ℝ := ∑ m ∈ range 11, Hinv n m * ∑ e ∈ range E, v e * (pm (a+b+e+4) * (Jh m e a + Jh m e b))
def ker (E : ℕ) (v : ℕ → ℝ) (x : Space) : ℝ := pv E v ‖x‖ / ‖x‖
theorem ker_int (E v) {f g : Space → ℝ} (hf : Rapid f) (hg : Rapid g) : Integrable fun p : Space × Space => f p.1 * g p.2 * ker E v (p.1 - p.2) := by
  have : Weight fun p : Space × Space => ker E v (p.1 - p.2) := by unfold ker pv; /-> ⊢ Weight fun p => (∑ k ∈ range E, v k * ‖p.1 - p.2‖ ^ k) / ‖p.1 - p.2‖ -/ fun_prop
  exact (Weight.rapid_mul this (hf.tensor hg)).integrable
theorem two_int (H : Two.Facts) {a c b d} (ha : a < 36) (hc : c < 36) (hb : b < 36) (hd : d < 36) (E v D P Q) :
    Has volume (fun p : Space × Space => sf rb (pv D P) (fun x => Y a x * Y c x) p.1 * sf rb (pv D Q) (fun x => Y b x * Y d x) p.2 * ker E v (p.1 - p.2))
    (∑ n ∈ range 11, BB a c b d n * ∑ i ∈ range D, P i * ∑ j ∈ range D, Q j * KK E v n i j) := by
  have r1 := sf_rapid rb (pv_cont D P) (F := fun x => Y a x * Y c x) (by fun_prop)
  --> r1 : Rapid (sf rb (pv D P) fun x => Y a x * Y c x)
  have r2 := sf_rapid rb (pv_cont D Q) (F := fun x => Y b x * Y d x) (by fun_prop)
  --> r2 : Rapid (sf rb (pv D Q) fun x => Y b x * Y d x)
  have I := ker_int E v r1 r2
  --> I : Integrable (fun p => sf rb (pv D P) (fun x => Y a x * Y c x) p.1 * sf rb (pv D Q) (fun x => Y b x * Y d x) p.2 * ker E v (p.1 - p.2)) volume
  refine ⟨I, ?_⟩
  --> ⊢ ∫ (x : Space × Space), sf rb (pv D P) (fun x => Y a x * Y c x) x.1 * sf rb (pv D Q) (fun x => Y b x * Y d x) x.2 * ker E v (x.1 - x.2) = ∑ n ∈ range 11, …
  let C := fun n r s => ∑ m ∈ range 11, Hinv n m * ∑ e ∈ range E, v e * (Tr m e r s + Tr m e s r)
  have k1 (n i j) : Has (IR.prod IR) (fun p => p.1^(i+2)*p.2^(j+2)*C n p.1 p.2) (KK E v n i j) := by
    have w (m e) : Has (IR.prod IR) (fun p => p.2^(j+2) * p.1^(i+2) * Tr m e p.2 p.1) (pm (j+i+e+4) * Jh m e j) :=
      ⟨(tri2 m e j i).i.swap, (integral_prod_swap _).trans (tri2 m e j i).e⟩
    exact (Has.sum 11 fun m _ => (Has.sum E fun e _ => ((tri2 m e i j).add (w m e)).mul (v e)).mul (Hinv n m)).to (fun p => by simp only [C, mul_sum]; sring) (by simp only [KK, add_comm j i, mul_add])
  have k2 (n) : Has (IR.prod IR) (fun p => pv D P p.1 * pv D Q p.2 * (p.1^2*p.2^2*C n p.1 p.2)) _ :=
    (Has.sum D fun i _ => (Has.sum D fun j _ => (k1 n i j).mul (Q j)).mul (P i)).to (fun p => by rw [pv, pv, sum_mul_sum]; simp only [sum_mul, mul_sum (range D)]; sring) rfl
  --> k2 : ∀ (n : ℕ), Has (IR.prod IR) (fun p => pv D P p.1 * pv D Q p.2 * (p.1 ^ 2 * p.2 ^ 2 * C n p.1 p.2)) (∑ i ∈ range D, P i * ∑ i_1 ∈ range D, Q i_1 * KK E v n i i_1)
  have J := Integrable.integral_prod_left I
  --> J : Integrable (fun x => ∫ (y : Space), sf rb (pv D P) (fun x => Y a x * Y c x) (x, y).1 * sf rb (pv D Q) (fun x => Y b x * Y d x) (x, y).2 * ker E v ((x, y).1 - (x, y).2)) volume
  rw [Measure.volume_eq_prod, integral_prod _ I]
  --> ⊢ ∫ (x : Space) (y : Space), sf rb (pv D P) (fun x => Y a x * Y c x) (x, y).1 * sf rb (pv D Q) (fun x => Y b x * Y d x) (x, y).2 * ker E v ((x, y).1 - (x, y).2) = …
  simp only [mul_assoc (sf _ _ _ _), integral_const_mul] at J ⊢
  --> J : Integrable (fun x => sf rb (pv D P) (fun x => Y a x * Y c x) x * ∫ (a : Space), sf rb (pv D Q) (fun x => Y b x * Y d x) a * ker E v (x - a)) volume
  --> ⊢ ∫ (x : Space), sf rb (pv D P) (fun x => Y a x * Y c x) x * ∫ (a : Space), sf rb (pv D Q) (fun x => Y b x * Y d x) a * ker E v (x - a) = …
  rw [sf_polar J]
  --> ⊢ ∫ (r : ℝ), r ^ 2 * pv D P r * ∫ (ω : Space), Y a ω * Y c ω * ∫ (a : Space), … * ker E v (r • ω - a) ∂solidAngle ∂I0 0 rb = …
  refine ((Has.sum 11 fun n _ => (Has.mk (k2 n).i.integral_prod_left ((integral_prod _ (k2 n).i).symm.trans (k2 n).e)).mul (BB a c b d n)).ae ?_ rfl).e
  --> ⊢ ∀ᵐ (x : ℝ) ∂IR, ∑ i ∈ range 11, BB a c b d i * ∫ (y : ℝ), pv D P (x, y).1 * pv D Q (x, y).2 * ((x, y).1 ^ 2 * (x, y).2 ^ 2 * C i (x, y).1 (x, y).2) ∂IR = x ^ 2 * pv D P x * ∫ (ω : Space), Y a ω * Y c ω * ∫ (a : Space), … * ker E v (x • ω - a) ∂solidAngle
  filter_upwards [ae_all_iff.2 fun n => (k2 n).i.prod_right_ae, (I0ae fun _ h _ => h : ∀ᵐ r ∂IR, 0 < r)] with r hi hr
  --> r : ℝ;  hi : ∀ (i : ℕ), Integrable (fun y => pv D P r * pv D Q y * (r ^ 2 * y ^ 2 * C i r y)) IR
  --> hr : 0 < r
  --> ⊢ ∑ i ∈ range 11, BB a c b d i * ∫ (y : ℝ), pv D P r * pv D Q y * (r ^ 2 * y ^ 2 * C i r y) ∂IR = r ^ 2 * pv D P r * ∫ (ω : Space), Y a ω * Y c ω * ∫ (a : Space), … * ker E v (r • ω - a) ∂solidAngle
  rw [← integral_const_mul]
  --> ⊢ … = ∫ (a_1 : Space), r ^ 2 * pv D P r * (Y a a_1 * Y c a_1 * ∫ (a : Space), … * ker E v (r • a_1 - a)) ∂solidAngle
  simp only [mul_comm (BB ..)]
  --> ⊢ ∑ x ∈ range 11, (∫ (y : ℝ), pv D P r * pv D Q y * (r ^ 2 * y ^ 2 * C x r y) ∂IR) * BB a c b d x = …
  refine (Has.sum 11 fun n _ => (BB_has ha hc b d n).mul _).e.symm.trans (solidAngle_congr fun ω hω => ?_)
  --> ω : Space;  hω : ‖ω‖ = 1
  --> ⊢ ∑ i ∈ range 11, (∫ (y : ℝ), pv D P r * pv D Q y * (r ^ 2 * y ^ 2 * C i r y) ∂IR) * (Y a ω * Y c ω * Bn b d i ω) = r ^ 2 * pv D P r * (Y a ω * Y c ω * ∫ (a : Space), … * ker E v (r • ω - a))
  have w : Weight fun y => ker E v (r • ω - y) := by simp only [ker, pv, norm_sub_rev (r • ω)]; /-> ⊢ Weight fun y => (∑ x ∈ range E, v x * ‖y - r • ω‖ ^ x) / ‖y - r • ω‖ -/ fun_prop
  rw [sf_polar (Weight.rapid_mul w r2).integrable, ← integral_const_mul, ← integral_const_mul]
  --> ⊢ … = ∫ (a_1 : ℝ), r ^ 2 * pv D P r * (Y a ω * Y c ω * (a_1 ^ 2 * pv D Q a_1 * ∫ (ω_1 : Space), Y b ω_1 * Y d ω_1 * ker E v (r • ω - a_1 • ω_1) ∂solidAngle)) ∂I0 0 rb
  refine ((Has.sum 11 fun n _ => (Has.of (hi n)).mul (Y a ω * Y c ω * Bn b d n ω)).ae ?_ (sc fun _ _ => mul_comm _ _)).e.symm
  --> ⊢ ∀ᵐ (x : ℝ) ∂IR, ∑ i ∈ range 11, Y a ω * Y c ω * Bn b d i ω * (pv D P r * pv D Q x * (r ^ 2 * x ^ 2 * C i r x)) = r ^ 2 * pv D P r * (Y a ω * Y c ω * (x ^ 2 * pv D Q x * ∫ (ω_1 : Space), Y b ω_1 * Y d ω_1 * ker E v (r • ω - x • ω_1) ∂solidAngle))
  filter_upwards [(I0ae fun _ h _ => h : ∀ᵐ r ∂IR, 0 < r), (ae_restrict_of_ae (volume.ae_ne r) : ∀ᵐ s ∂IR, s ≠ r)] with s hs ne
  --> s : ℝ;  hs : 0 < s;  ne : s ≠ r
  --> ⊢ ∑ i ∈ range 11, Y a ω * Y c ω * Bn b d i ω * (pv D P r * pv D Q s * (r ^ 2 * s ^ 2 * C i r s)) = r ^ 2 * pv D P r * (Y a ω * Y c ω * (s ^ 2 * pv D Q s * ∫ (ω_1 : Space), Y b ω_1 * Y d ω_1 * ker E v (r • ω - s • ω_1) ∂solidAngle))
  have := funk H hb hd (f := fun t => ∑ e ∈ range E, v e * (dst r s t ^ e / dst r s t)) (continuous_finset_sum _ fun e _ => continuous_const.mul (dst_c e ne.symm))
    (fun n => (Has.sum E fun e _ => (Jall n e hr hs ne.symm).mul (v e)).to (fun t => by rw [mul_sum]; sring) rfl) hω
  --> this : ∫ (x : Space), Y b x * Y d x * ∑ e ∈ range E, v e * (dst r s (inner ℝ ω x) ^ e / dst r s (inner ℝ ω x)) ∂solidAngle = ∑ n ∈ range 11, (∑ m ∈ range 11, Hinv n m * ∑ i ∈ range E, v i * (Tr m i r s + Tr m i s r)) * Bn b d n ω
  rw [(solidAngle_congr fun x hx => ?_).trans this]
  --> ⊢ … = r ^ 2 * pv D P r * (Y a ω * Y c ω * (s ^ 2 * pv D Q s * ∑ n ∈ range 11, (∑ m ∈ range 11, Hinv n m * ∑ i ∈ range E, v i * (Tr m i r s + Tr m i s r)) * Bn b d n ω))
  · change _ = _ * (_ * (_ * ∑ n ∈ range 11, C n r s * _))
    --> ⊢ … = r ^ 2 * pv D P r * (Y a ω * Y c ω * (s ^ 2 * pv D Q s * ∑ n ∈ range 11, C n r s * Bn b d n ω))
    simp only [mul_sum]; /-> ⊢ … = ∑ i ∈ range 11, r ^ 2 * pv D P r * (Y a ω * Y c ω * (s ^ 2 * pv D Q s * (C i r s * Bn b d i ω))) -/ sring
  --> x : Space;  hx : ‖x‖ = 1
  --> ⊢ Y b x * Y d x * ker E v (r • ω - s • x) = Y b x * Y d x * ∑ e ∈ range E, v e * (dst r s (inner ℝ ω x) ^ e / dst r s (inner ℝ ω x))
  have : dst r s (inner ℝ ω x) = ‖r • ω - s • x‖ := by
    have l := real_inner_le_norm ω x
    --> l : inner ℝ ω x ≤ ‖ω‖ * ‖x‖
    rw [hω, hx] at l
    --> l : inner ℝ ω x ≤ 1 * 1
    rw [dst, max_eq_right (by nlinarith [mul_pos hr hs]), ← Real.sqrt_sq (norm_nonneg _), norm_sub_sq_real]
    --> ⊢ √(r ^ 2 + s ^ 2 - 2 * r * s * inner ℝ ω x) = √(‖r • ω‖ ^ 2 - 2 * inner ℝ (r • ω) (s • x) + ‖s • x‖ ^ 2)
    simp [norm_smul, hω, hx, inner_smul_left, inner_smul_right]; congr 1; /-> ⊢ r ^ 2 + s ^ 2 - 2 * r * s * inner ℝ ω x = r ^ 2 - 2 * (s * (r * inner ℝ ω x)) + s ^ 2 -/ ring
  simp only [this, ker, pv, sum_div, mul_div_assoc]
end Ne13
end
end

-- Module Nuc
def Nuc.Facts : Prop :=
  (∀ «a» : ℕ, «a» < (13 : ℕ) → (∀ «b» : ℕ, «b» < (13 : ℕ) → ((«a» = «b») ∨ ((5.9 : ℝ) ≤ (Numerics.«DN» «a» «b»))))) ∧
  True
section
noncomputable section
namespace Ne13
open QM Numerics Finset
set_option maxHeartbeats 1000000
def Rn (a : ℕ) : Space := !₂[XN a 0, XN a 1, XN a 2]
theorem nuc_eq : nuclei = nucleiOf 13 (fun _ => 10) XN := by
  norm_num [nuclei, nucleiOf, List.range_succ, XN, cN]
theorem NR_eq : nuclearRepulsion nuclei = NR := by rw [nuc_eq, nuclearRepulsion_nucleiOf]; /-> ⊢ ∑ a ∈ range 13, ∑ b ∈ range a, 10 * 10 / √(∑ k ∈ range 3, (XN a k - XN b k) ^ 2) = NR -/ norm_num [NR, DN]
theorem nuc_sum (y : Space) : (nuclei.map fun n => n.1 / ‖y - n.2‖).sum = ∑ a ∈ range 13, 10 / ‖y - Rn a‖ := by rw [nuc_eq, sum_nucleiOf]; /-> ⊢ ∑ a ∈ range 13, (10, !₂[XN a 0, XN a 1, XN a 2]).1 / ‖y - (10, !₂[XN a 0, XN a 1, XN a 2]).2‖ = ∑ a ∈ range 13, 10 / ‖y - Rn a‖ -/ rfl
theorem DN_eq (a b) : ‖Rn a - Rn b‖ = DN a b := by simp [EuclideanSpace.norm_eq, DN, Rn, Fin.sum_univ_three, sum_range_succ]
theorem rbv : rb = 755/256 := by norm_num [rb]
theorem apart (H : Nuc.Facts) {a b} (ha : a < 13) (hb : b < 13) (n : a ≠ b) {x : Space} (h : ‖x - Rn a‖ < rb) : rb + 1/1000 ≤ ‖x - Rn b‖ := by
  have := (H.1 a ha b hb).resolve_left n
  --> this : 5.9 ≤ DN a b
  have t := dist_triangle_left (Rn a) (Rn b) x
  --> t : dist (Rn a) (Rn b) ≤ dist x (Rn a) + dist x (Rn b)
  simp only [dist_eq_norm, DN_eq] at t; /-> t : DN a b ≤ ‖x - Rn a‖ + ‖x - Rn b‖ -/ linarith [rbv]
end Ne13
end
end

-- Module Ip
section
noncomputable section
namespace Ne13
open QM Numerics Finset
set_option maxHeartbeats 1000000
def ip (a b : ℕ → ℝ) : ℝ := ∑ i ∈ range 36, a i * ∑ j ∈ range 36, b j * pm (i+j+2)
theorem ip_comm (a b) : ip a b = ip b a := by
  simp only [ip, mul_sum]; rw [sum_comm]; /-> ⊢ ∑ y ∈ range 36, ∑ x ∈ range 36, a x * (b y * pm (x + y + 2)) = ∑ x ∈ range 36, ∑ i ∈ range 36, b x * (a i * pm (x + i + 2)) -/ refine sc fun i _ => sc fun j _ => by rw [add_comm i]; /-> i : ℕ;  x✝¹ : i < 36;  j : ℕ;  x✝ : j < 36  ⊢ a j * (b i * pm (j + i + 2)) = b i * (a j * pm (j + i + 2)) -/ ring
theorem ip_lin (a b) : ip a b = ∑ i ∈ range 36, b i * ∑ j ∈ range 36, a j * pm (i+j+2) := ip_comm a b
theorem lin_gs {p} {W : ℕ → ℕ → ℝ} {c s : ℕ → ℝ} (f : ℕ → ℝ) (h : ∀ k, W p k = c k - ∑ q ∈ range p, s q * W q k) :
    ∑ k ∈ range 36, W p k * f k = ∑ k ∈ range 36, c k * f k - ∑ q ∈ range p, s q * ∑ k ∈ range 36, W q k * f k := by
  simp only [h, sub_mul, sum_sub_distrib, sum_mul, mul_sum, mul_assoc]; /-> ⊢ ∑ x ∈ range 36, c x * f x - ∑ x ∈ range 36, ∑ x_1 ∈ range p, s x_1 * (W x_1 x * f x) = ∑ k ∈ range 36, c k * f k - ∑ x ∈ range p, ∑ i ∈ range 36, s x * (W x i * f i) -/ rw [sum_comm]
end Ne13
end
end

-- Module OrbL
def OrbL.Facts : Prop :=
  (((Numerics.«Loff» (0 : ℕ)) = (0 : ℕ)) ∧ (∀ «p» : ℕ, «p» < (Numerics.«Lns») → ((Numerics.«Loff» («p» + (1 : ℕ))) = ((Numerics.«Loff» «p») + (((2 : ℕ) * (Numerics.«Lls» «p»)) + (1 : ℕ)))))) ∧
  (∀ «p» : ℕ, «p» < (Numerics.«Lns») → (∀ «m» : ℕ, «m» < (((2 : ℕ) * … (the rest restates the numerics in Lean)
section
noncomputable section
namespace Ne13
open QM Numerics Finset
set_option maxHeartbeats 1000000
def Lo (a : ℕ) : Space → ℝ := sf rb (pv 36 (LR (Lsh a))) (Y (Lan a))
@[fun_prop] theorem Lo_r (a) : Rapid (Lo a) := sf_rapid _ (pv_cont _ _) (Y_c _)
theorem Lo_z (a) {x : Space} (h : ¬ ‖x‖ < rb) : Lo a x = 0 := if_neg h
theorem Lmul (a c x) : Lo a x * Lo c x = sf rb (fun r => pv 36 (LR (Lsh a)) r * pv 36 (LR (Lsh c)) r) (fun x => Y (Lan a) x * Y (Lan c) x) x := by
  unfold Lo sf; /-> ⊢ ((if ‖x‖ < rb then pv 36 (LR (Lsh a)) ‖x‖ * Y (Lan a) (‖x‖⁻¹ • x) else 0) * if ‖x‖ < rb then pv 36 (LR (Lsh c)) ‖x‖ * Y (Lan c) (‖x‖⁻¹ • x) else 0) = if ‖x‖ < rb then … ‖x‖ * … (‖x‖⁻¹ • x) else 0 -/ split_ifs <;> ring
theorem LW_eq (p) (hp : p < Lns) (k) : LW p k = Lc0 p k - ∑ q ∈ range p, (if Lls q = Lls p then ip (LW q) (Lc0 p) / Lnn q else 0) * LW q k := by
  have a (q b) : ip (LW q) b = ∑ u ∈ range Lns, LA q u * ip (Lc0 u) b := by
    simp only [ip, LW, sum_mul]; rw [sum_comm]; /-> ⊢ ∑ y ∈ range Lns, ∑ x ∈ range 36, LA q y * Lc0 y x * ∑ j ∈ range 36, b j * pm (x + j + 2) = ∑ u ∈ range Lns, LA q u * ∑ i ∈ range 36, Lc0 u i * ∑ j ∈ range 36, b j * pm (i + j + 2) -/ simp only [mul_assoc, ← mul_sum]
  have n (q) : Lnn q = ∑ i ∈ range Lns, LA q i * ∑ j ∈ range Lns, LA q j * LS j i :=
    (a q (LW q)).trans (sc fun i _ => by rw [ip_comm, a]; /-> q i : ℕ;  x✝ : i < Lns  ⊢ LA q i * ∑ u ∈ range Lns, LA q u * ip (Lc0 u) (Lc0 i) = LA q i * ∑ j ∈ range Lns, LA q j * LS j i -/ rfl)
  have e (u) : LA p u = ((if p = u then 1 else 0 : ℕ) : ℝ) - ∑ q ∈ range p, (if Lls q = Lls p then ip (LW q) (Lc0 p) / Lnn q else 0) * LA q u := by
    rw [LA]; simp only [a, n]; /-> ⊢ ↑(if p = u then 1 else 0) - ∑ q ∈ range p, (if Lls q = Lls p then (∑ i ∈ range Lns, LA q i * LS i p) / ∑ i ∈ range Lns, LA q i * ∑ j ∈ range Lns, LA q j * LS j i else 0) * LA q u = ↑(if p = u then 1 else 0) - ∑ x ∈ range p, (if Lls x = Lls p then (∑ u ∈ range Lns, LA x u * ip (Lc0 u) (Lc0 p)) / ∑ i ∈ range Lns, LA x i * ∑ j ∈ range Lns, LA x j * LS j i else 0) * LA x u -/ rfl
  rw [LW]; simp only [e, sub_mul, sum_sub_distrib, sum_mul]
  --> ⊢ ∑ x ∈ range Lns, ↑(if p = x then 1 else 0) * Lc0 x k - ∑ x ∈ range Lns, ∑ i ∈ range p, (if Lls i = Lls p then ip (LW i) (Lc0 p) / Lnn i else 0) * LA i x * Lc0 x k = …
  refine congrArg₂ _ (by simp [hp]) ?_
  --> ⊢ ∑ x ∈ range Lns, ∑ i ∈ range p, (if Lls i = Lls p then ip (LW i) (Lc0 p) / Lnn i else 0) * LA i x * Lc0 x k = ∑ q ∈ range p, (if Lls q = Lls p then ip (LW q) (Lc0 p) / Lnn q else 0) * LW q k
  rw [sum_comm]; /-> ⊢ ∑ y ∈ range p, ∑ x ∈ range Lns, (if Lls y = Lls p then ip (LW y) (Lc0 p) / Lnn y else 0) * LA y x * Lc0 x k = … -/ exact sc fun q _ => by rw [LW.eq_1 q k, mul_sum]; /-> q : ℕ;  x✝ : q < p  ⊢ ∑ x ∈ range Lns, … * LA q x * Lc0 x k = ∑ i ∈ range Lns, (if Lls q = Lls p then ip (LW q) (Lc0 p) / Lnn q else 0) * (LA q i * Lc0 i k) -/ simp only [mul_assoc]
variable (H : OrbL.Facts)
include H
theorem Lflat (f : ℕ → ℝ) : ∑ a ∈ range LM, f a = ∑ p ∈ range Lns, ∑ m ∈ range (2*Lls p+1), f (Loff p + m) := flat _ _ _ H.1.1 H.1.2 f
theorem Lperp (p) : p < Lns → ∀ q < p, Lls q = Lls p → ip (LW q) (LW p) = 0 := by
  induction' p using Nat.strong_induction_on with p ih
  --> ih : ∀ m < p, m < Lns → ∀ q < m, Lls q = Lls m → ip (LW q) (LW m) = 0
  intro hp q hq e
  --> hp : p < Lns;  q : ℕ;  hq : q < p;  e : Lls q = Lls p
  rw [ip_lin, lin_gs _ (LW_eq p hp)]; simp only [← ip_lin]
  --> ⊢ ip (LW q) (Lc0 p) - ∑ x ∈ range p, (if Lls x = Lls p then ip (LW x) (Lc0 p) / Lnn x else 0) * ip (LW q) (LW x) = 0
  rw [s1 q hq, if_pos e, show ip (LW q) (LW q) = Lnn q from rfl, div_mul_cancel₀ _ (H.2.2.2.2.2.1 q (by omega)).ne', sub_self]
  --> ⊢ ∀ i < p, i ≠ q → (if Lls i = Lls p then ip (LW i) (Lc0 p) / Lnn i else 0) * ip (LW q) (LW i) = 0
  intro i hi ne
  --> i : ℕ;  hi : i < p;  ne : i ≠ q
  split_ifs with h
  --> h : Lls i = Lls p  ⊢ ip (LW i) (Lc0 p) / Lnn i * ip (LW q) (LW i) = 0
  · rcases ne.lt_or_gt with l | l
    --> l : i < q
    · rw [ip_comm (LW q), ih q hq (by omega) i l (by omega), mul_zero]
    --> l : q < i
    · rw [ih i hi (by omega) q l (by omega), mul_zero]
  --> h : ¬Lls i = Lls p  ⊢ 0 * ip (LW q) (LW i) = 0
  · simp
theorem Lron {p q} (hp : p < Lns) (hq : q < Lns) (e : Lls p = Lls q) : ip (LR p) (LR q) = if p = q then 1 else 0 := by
  have : ip (LR p) (LR q) = ip (LW p) (LW q) / (√(Lnn p) * √(Lnn q)) := by simp only [ip, LR, mul_sum, sum_div]; /-> ⊢ ∑ i ∈ range 36, ∑ i_1 ∈ range 36, LW p i / √(Lnn p) * (LW q i_1 / √(Lnn q) * pm (i + i_1 + 2)) = ∑ x ∈ range 36, ∑ i ∈ range 36, LW p x * (LW q i * pm (x + i + 2)) / (√(Lnn p) * √(Lnn q)) -/ sring
  rw [this]
  --> ⊢ ip (LW p) (LW q) / (√(Lnn p) * √(Lnn q)) = if p = q then 1 else 0
  rcases lt_trichotomy p q with h | rfl | h
  --> h : p < q
  · simp [Lperp H q hq p h e, h.ne]
  --> hq : p < Lns;  e : Lls p = Lls p;  this : ip (LR p) (LR p) = ip (LW p) (LW p) / (√(Lnn p) * √(Lnn p))
  --> ⊢ ip (LW p) (LW p) / (√(Lnn p) * √(Lnn p)) = if p = p then 1 else 0
  · have := H.2.2.2.2.2.1 p hp
    --> this : 0 < Lnn p
    rw [Real.mul_self_sqrt this.le, if_pos rfl]; /-> ⊢ ip (LW p) (LW p) / Lnn p = 1 -/ exact div_self this.ne'
  --> h : q < p
  · rw [ip_comm]; /-> ⊢ ip (LW q) (LW p) / (√(Lnn p) * √(Lnn q)) = if p = q then 1 else 0 -/ simp [Lperp H p hp q h e.symm, h.ne']
theorem Lon {a b} (ha : a < LM) (hb : b < LM) : ∫ x, Lo a x * Lo b x = if a = b then 1 else 0 := by
  obtain ⟨a1, a2, a3⟩ := H.2.2.1 a ha
  --> a1 : Lsh a < Lns;  a2 : Lan a < 36;  a3 : ll (Lan a) = Lls (Lsh a)
  obtain ⟨b1, b2, b3⟩ := H.2.2.1 b hb
  --> b1 : Lsh b < Lns;  b2 : Lan b < 36;  b3 : ll (Lan b) = Lls (Lsh b)
  simp only [Lmul]
  --> ⊢ ∫ (x : Space), sf rb (fun r => pv 36 (LR (Lsh a)) r * pv 36 (LR (Lsh b)) r) (fun x => Y (Lan a) x * Y (Lan b) x) x = if a = b then 1 else 0
  rw [sf_int _ (by fun_prop) (by fun_prop), (Y_on a2 b2).e, (hpv 2 36 36 _ _).e]
  --> ⊢ ((∑ i ∈ range 36, LR (Lsh a) i * ∑ j ∈ range 36, LR (Lsh b) j * pm (i + j + 2)) * if Lan a = Lan b then 1 else 0) = if a = b then 1 else 0
  change ip _ _ * _ = _
  --> ⊢ (ip (LR (Lsh a)) (LR (Lsh b)) * if Lan a = Lan b then 1 else 0) = if a = b then 1 else 0
  have := H.2.2.2.1 a ha b hb
  --> this : a = b ∨ Lsh a ≠ Lsh b ∨ Lan a ≠ Lan b
  by_cases e : Lan a = Lan b
  --> e : Lan a = Lan b
  · rw [Lron H a1 b1 (by rw [← a3, ← b3, e]), if_pos e, mul_one]
    --> ⊢ (if Lsh a = Lsh b then 1 else 0) = if a = b then 1 else 0
    exact if_congr ⟨by tauto, by rintro rfl; rfl⟩ rfl rfl
  --> e : ¬Lan a = Lan b
  · rw [if_neg e, if_neg (by rintro rfl; exact e rfl), mul_zero]
theorem Ltwo (T : Two.Facts) {a c b d} (ha : a < LM) (hc : c < LM) (hb : b < LM) (hd : d < LM) :
    Has volume (fun p : Space × Space => Lo a p.1 * Lo c p.1 * (Lo b p.2 * Lo d p.2) * ker Lne Lv (p.1 - p.2)) (Lg a c b d) := by
  have A := H.2.2.1
  --> A : ∀ a < LM, Lsh a < Lns ∧ Lan a < 36 ∧ ll (Lan a) = Lls (Lsh a)
  have e (x r) : pv 71 (LPC x) r = pv 36 (LR (Lpf x)) r * pv 36 (LR (Lps x)) r := by
    rw [pv_mul]; simp only [pv, LPC, sum_mul]
    --> ⊢ ∑ k ∈ range 71, ∑ x_1 ∈ range 36, ∑ i ∈ range 36, (if x_1 + i = k then LR (Lpf x) x_1 * LR (Lps x) i else 0) * r ^ k = ∑ i ∈ range 36, ∑ j ∈ range 36, LR (Lpf x) i * LR (Lps x) j * r ^ (i + j)
    rw [sum_comm]; refine sc fun k hk => ?_
    --> k : ℕ;  hk : k < 36
    --> ⊢ ∑ x_1 ∈ range 71, ∑ i ∈ range 36, (if k + i = x_1 then LR (Lpf x) k * LR (Lps x) i else 0) * r ^ x_1 = ∑ j ∈ range 36, LR (Lpf x) k * LR (Lps x) j * r ^ (k + j)
    rw [sum_comm]; refine sc fun l hl => ?_
    --> l : ℕ;  hl : l < 36
    --> ⊢ ∑ x_1 ∈ range 71, (if k + l = x_1 then LR (Lpf x) k * LR (Lps x) l else 0) * r ^ x_1 = LR (Lpf x) k * LR (Lps x) l * r ^ (k + l)
    simp [show k+l < 71 by omega]
  have f (p q) (hp : p < Lns) (hq : q < Lns) (r) : pv 36 (LR p) r * pv 36 (LR q) r = pv 71 (LPC (Lpid p q)) r := by
    rcases H.2.2.2.2.1 p hp q hq with h | h <;> rw [e, h.1, h.2]; /-> h : Lpf (Lpid p q) = q ∧ Lps (Lpid p q) = p  ⊢ pv 36 (LR p) r * pv 36 (LR q) r = pv 36 (LR q) r * pv 36 (LR p) r -/ ring
  simp only [Lmul, f _ _ (A a ha).1 (A c hc).1, f _ _ (A b hb).1 (A d hd).1]
  --> ⊢ Has volume (fun p => sf rb (fun r => pv 71 (LPC (Lpid (Lsh a) (Lsh c))) r) (fun x => Y (Lan a) x * Y (Lan c) x) p.1 * sf rb (fun r => pv 71 (LPC (Lpid (Lsh b) (Lsh d))) r) (fun x => Y (Lan b) x * Y (Lan d) x) p.2 * ker Lne Lv (p.1 - p.2)) (Lg a c b d)
  exact two_int T (A a ha).2.1 (A c hc).2.1 (A b hb).2.1 (A d hd).2.1 ..
end Ne13
end
end

-- Module One
def One.Facts : Prop :=
  (Numerics.psd (60 : ℕ) fun «i» «j» : ℕ => ((Numerics.«pm» ((«i» + «j») + (2 : ℕ))) - (if («i» = «j») then ((1 : ℝ) / (((10 : ℝ)) ^ (100 : ℕ))) else (0 : ℝ)))) ∧
  ((Numerics.«tau») ≤ ((1 : ℝ) / (22 : ℝ))) ∧
  (∀ «l» : ℕ, «l» < (6 : ℕ) → (Numerics.psd (61 : ℕ) fun «i» «j» : ℕ => ((Numerics.«Qm» ((((Nat.cast «l» : ℝ)) * (((Nat.cast «l» : ℝ)) + (1 : ℝ))) / (2 : ℝ)) «i» «j») - (∑ «p» ∈ Finset.range (Numerics.«Lns»), (∑ «q» ∈ Finset.range (Numerics.«Lns»), (((Numerics.«yo» «i» «p») * (Numerics.«hl» «l» «p» «q»)) * (Numerics.«yo» «j» «q»))))))) ∧
  True
section
noncomputable section
namespace Ne13
open QM Numerics Finset
set_option maxHeartbeats 1000000
theorem hI {f : ℝ → ℝ} (h : Continuous f) : Has IR f (∫ r, f r ∂IR) := .of (I0i h)
theorem cs1 {g : ℝ → ℝ} (hg : Continuous g) {r} (h0 : 0 < r) (h1 : r < rb) (k : ℝ) :
    0 ≤ (∫ s, s^2*g s^2 ∂IR) + 2*k*(∫ s, g s ∂I0 r rb) + k^2*(1/r-1/rb) := by
  have p : ∀ s ∈ Set.uIcc r rb, s ≠ 0 := fun s hs => by rw [Set.uIcc_of_le h1.le] at hs; /-> s : ℝ;  hs : s ∈ Set.Icc r rb  ⊢ s ≠ 0 -/ linarith [hs.1]
  have c : ContinuousOn (fun s : ℝ => -(s^2)⁻¹) (Set.uIcc r rb) := ((continuousOn_pow 2).inv₀ fun s hs => pow_ne_zero _ (p s hs)).neg
  have a : Has (I0 r rb) (fun s => -(s^2)⁻¹) (rb⁻¹-r⁻¹) := ⟨c.integrableOn_uIcc.mono_set (Set.Ioo_subset_Icc_self.trans Set.Icc_subset_uIcc), by
    --> ⊢ ∫ (x : ℝ), -(x ^ 2)⁻¹ ∂I0 r rb = rb⁻¹ - r⁻¹
    rw [I0e h1.le, intervalIntegral.integral_eq_sub_of_hasDerivAt (fun s hs => hasDerivAt_inv (p s hs)) c.intervalIntegrable]⟩
  have d : Continuous fun s => s^2*g s^2 := by fun_prop
  have := (((Has.of (I0i d)).add ((Has.of (I0i hg)).mul (2*k))).sub (a.mul (k^2))).pos (I0ae fun s l _ => by
    --> s : ℝ;  l : r < s;  x✝ : s < rb  ⊢ 0 ≤ s ^ 2 * g s ^ 2 + 2 * k * g s - k ^ 2 * -(s ^ 2)⁻¹
    have := h0.trans l
    --> this : 0 < s
    refine (sq_nonneg (s*g s+k/s)).trans_eq ?_; field_simp; /-> ⊢ (s ^ 2 * g s + k) ^ 2 = s ^ 2 * g s * (s ^ 2 * g s + k * 2) - -k ^ 2 -/ ring)
  --> this : 0 ≤ ∫ (x : ℝ), x ^ 2 * g x ^ 2 ∂I0 r rb + 2 * k * ∫ (x : ℝ), g x ∂I0 r rb - k ^ 2 * (rb⁻¹ - r⁻¹)
  have m : (∫ s, s^2*g s^2 ∂I0 r rb) ≤ ∫ s, s^2*g s^2 ∂IR :=
    integral_mono_measure (Measure.restrict_mono (Set.Ioo_subset_Ioo_left h0.le) le_rfl) (.of_forall fun s => by positivity) (I0i d)
  simp only [one_div]; /-> ⊢ 0 ≤ ∫ (s : ℝ), s ^ 2 * g s ^ 2 ∂IR + 2 * k * ∫ (s : ℝ), g s ∂I0 r rb + k ^ 2 * (r⁻¹ - rb⁻¹) -/ linarith
theorem pvperp {n} {g : ℝ → ℝ} (h : ∀ k < n, Has IR (fun r => r^k * g r) 0) (a) : Has IR (fun r => pv n a r * g r) 0 :=
  (Has.sum n fun k hk => (h k hk).mul (a k)).to (fun r => by simp only [pv, sum_mul, mul_assoc]) (by simp)
theorem pvsq (k n a) : Has IR (fun r => r^k * pv n a r ^ 2) (quad n (fun i j => pm (i+j+k)) a) :=
  Has.sq (fun r => r^k) (fun i r => r^i) (fun i _ j _ => (hpm _).to (fun r => by ring) rfl) a
theorem coarse (H : One.Facts) {e g : ℝ → ℝ} (d : ∀ r, HasDerivAt e (g r) r) (hg : Continuous g) (ce : Continuous e) (z : e rb = 0)
    (o : ∀ k < 60, Has IR (fun r => r^k * (r^2*g r)) 0) : 22 * ∫ r, r * e r^2 ∂IR ≤ ∫ r, r^2*g r^2 ∂IR := by
  have t := hI (f := fun r => r^2*g r^2) (by fun_prop)
  --> t : Has IR (fun r => r ^ 2 * g r ^ 2) (∫ (r : ℝ), r ^ 2 * g r ^ 2 ∂IR)
  generalize (∫ r, r^2*g r^2 ∂IR) = T at t
  --> T : ℝ;  t : Has IR (fun r => r ^ 2 * g r ^ 2) T  ⊢ 22 * ∫ (r : ℝ), r * e r ^ 2 ∂IR ≤ T
  have t0 := t.pos (.of_forall fun r => by positivity)
  --> t0 : 0 ≤ T
  let β := fun (r : ℝ) (j : ℕ) => pm j - r^(j+1)/(j+1)
  have a : Has IR (fun r => 1 - 1/rb*r + r * quad 60 Nm (β r)) tau :=
    (((hpm 0).sub ((hpm 1).mul (1/rb))).add (Has.sum 60 fun a _ => Has.sum 60 fun b _ => (((((hpm 1).mul (pm a*pm b)).sub ((hpm (b+2)).mul (pm a/(b+1)))).sub ((hpm (a+2)).mul (pm b/(a+1)))).add ((hpm (a+b+3)).mul (1/(a+1)/(b+1)))).mul (Nm a b))).to
      (fun r => by simp only [pow_zero, pow_one, add_right_inj, quad, mul_sum, β]; sring) rfl
  have := (hI (f := fun r => r * e r^2) (by fun_prop)).le (a.mul T) (I0ae fun r h0 h1 => by
    --> r : ℝ;  h0 : 0 < r;  h1 : r < rb  ⊢ r * e r ^ 2 ≤ T * (1 - 1 / rb * r + r * quad 60 Nm (β r))
    let c := fun j => ∑ i ∈ range 60, β r i * Am i j
    have b : Has (I0 r rb) (pv 60 c) (quad 60 Am (β r)) := (Has.sum 60 fun j _ => (hpow h1.le j).mul (c j)).to (fun _ => rfl) (by
      --> ⊢ ∑ i ∈ range 60, c i * ((rb ^ (i + 1) - r ^ (i + 1)) / (↑i + 1)) = quad 60 Am (β r)
      simp only [c, sum_mul, quad]; rw [sum_comm]; simp only [β, pm, rbp]; /-> ⊢ ∑ y ∈ range 60, ∑ x ∈ range 60, (rb ^ (y + 1) / (↑y + 1) - r ^ (y + 1) / (↑y + 1)) * Am y x * ((rb ^ (x + 1) - r ^ (x + 1)) / (↑x + 1)) = ∑ i ∈ range 60, ∑ j ∈ range 60, (rb ^ (i + 1) / (↑i + 1) - r ^ (i + 1) / (↑i + 1)) * Am i j * (rb ^ (j + 1) / (↑j + 1) - r ^ (j + 1) / (↑j + 1)) -/ sring)
    have n : quad 60 Nm (β r) = quad 60 (fun i j => pm (i+j+2)) c - 2 * quad 60 Am (β r) := by
      unfold Nm; rw [quad_sub, quad_mul, quad_conj]; /-> ⊢ quad 60 (fun a b => ∑ i ∈ range 60, ∑ j ∈ range 60, Am a i * pm (i + j + 2) * Am b j) (β r) - 2 * quad 60 Am (β r) = ∑ a ∈ range 60, ∑ b ∈ range 60, (β r a * ∑ i ∈ range 60, ∑ j ∈ range 60, Am a i * pm (i + j + 2) * Am b j) * β r b - 2 * quad 60 Am (β r) -/ rfl
    have := discrim_le_zero (a := 1/r-1/rb + quad 60 Nm (β r)) (b := -2*e r) (c := T) fun k => by
      --> k : ℝ  ⊢ 0 ≤ (1 / r - 1 / rb + quad 60 Nm (β r)) * (k * k) + -2 * e r * k + T
      have := cs1 (g := fun s => g s - k * pv 60 c s) (by fun_prop) h0 h1 k
      --> this : 0 ≤ ∫ (s : ℝ), s ^ 2 * (g s - k * pv 60 c s) ^ 2 ∂IR + 2 * k * ∫ (s : ℝ), g s - k * pv 60 c s ∂I0 r rb + k ^ 2 * (1 / r - 1 / rb)
      rw [((ftc h1.le d hg).sub (b.mul k)).e, (((t.sub ((pvperp o c).mul (2*k))).add ((pvsq 2 60 c).mul (k^2))).to (fun s => by ring) rfl).e, z] at this
      --> this : 0 ≤ T - 2 * k * 0 + k ^ 2 * quad 60 (fun i j => pm (i + j + 2)) c + 2 * k * (0 - e r - k * quad 60 Am (β r)) + k ^ 2 * (1 / r - 1 / rb)
      rw [n]; /-> ⊢ 0 ≤ (1 / r - 1 / rb + (quad 60 (fun i j => pm (i + j + 2)) c - 2 * quad 60 Am (β r))) * (k * k) + -2 * e r * k + T -/ linarith
    --> this : discrim (1 / r - 1 / rb + quad 60 Nm (β r)) (-2 * e r) T ≤ 0
    have l : e r^2 ≤ T * (1/r-1/rb + quad 60 Nm (β r)) := by unfold discrim at this; /-> this : (-2 * e r) ^ 2 - 4 * (1 / r - 1 / rb + quad 60 Nm (β r)) * T ≤ 0 -/ linarith
    grw [l]; apply le_of_eq; /-> ⊢ r * (T * (1 / r - 1 / rb + quad 60 Nm (β r))) = T * (1 - 1 / rb * r + r * quad 60 Nm (β r)) -/ field_simp)
  --> this : ∫ (r : ℝ), r * e r ^ 2 ∂IR ≤ T * tau
  have l : tau ≤ 1/22 := H.2.1
  nlinarith
theorem Vt_eq (r) : pv 18 Vt r = -10 + r * pv 17 Pc r := by
  rw [pv, sum_range_succ', add_comm]; simp [Vt, pv, mul_sum]; /-> ⊢ ∑ x ∈ range 17, Pc x * r ^ (x + 1) = ∑ i ∈ range 17, r * (Pc i * r ^ i) -/ sring
theorem pv_shift (n a r) : pv (n+1) a r = a 0 + r * pv n (fun k => a (k+1)) r := by
  rw [pv, sum_range_succ', add_comm]; simp [pv, mul_sum]; sring
theorem radial (H : One.Facts) (P0 : ∀ r, 0 < r → r < rb → 3 ≤ pv 17 Pc r) {l} (hl6 : l < 6) {R : ℝ → ℝ} (hR : Test R) :
    quad Lns (hl l) (fun p => ∫ r, r^2 * (pv 36 (LR p) r * R r) ∂IR) ≤ ∫ r, (r^2 * deriv R r^2 + l*(l+1)*R r^2)/2 + r * pv 18 Vt r * R r^2 ∂IR := by
  have cR := hR.continuous
  --> cR : Continuous R
  have cD : Continuous (deriv R) := hR.smooth.continuous_deriv (by simp)
  obtain ⟨x, hx⟩ := solv 60 (fun i j => pm (i+j+2)) (fun x h => by
    --> x : ℕ → ℝ;  h : ∀ i < 60, ∑ j ∈ range 60, pm (i + j + 2) * x j = 0  ⊢ ∑ i ∈ range 60, x i ^ 2 ≤ 0
    have := qdiag H.1 x
    --> this : 1 / 10 ^ 100 * ∑ i ∈ range 60, x i ^ 2 ≤ quad 60 (fun i j => pm (i + j + 2)) x
    rw [qrow, sz (f := fun i => x i * _) fun i hi => by rw [h i hi, mul_zero]] at this
    --> this : 1 / 10 ^ 100 * ∑ i ∈ range 60, x i ^ 2 ≤ 0
    linarith) fun k => ∫ r, r^k*(r^2*deriv R r) ∂IR
  --> x : ℕ → ℝ
  --> hx : ∀ i < 60, ∑ j ∈ range 60, pm (i + j + 2) * x j = ∫ (r : ℝ), r ^ i * (r ^ 2 * deriv R r) ∂IR
  obtain ⟨a, ha, z⟩ : ∃ a : ℕ → ℝ, (fun k : ℕ => (k+1) * a (k+1)) = x ∧ pv 61 a rb = R rb := by
    refine ⟨fun k => if k = 0 then R rb - rb * pv 60 (fun k => x k/(k+1)) rb else x (k-1)/k, ?_, ?_⟩
    --> ⊢ (fun k => (↑k + 1) * (fun k => if k = 0 then R rb - rb * pv 60 (fun k => x k / (↑k + 1)) rb else x (k - 1) / ↑k) (k + 1)) = x
    · ext k; simp; /-> k : ℕ  ⊢ (↑k + 1) * (x k / (↑k + 1)) = x k -/ field_simp
    --> ⊢ pv 61 (fun k => if k = 0 then R rb - rb * pv 60 (fun k => x k / (↑k + 1)) rb else x (k - 1) / ↑k) rb = R rb
    · rw [pv_shift 60]; /-> ⊢ (if 0 = 0 then … else x (0 - 1) / ↑0) + rb * pv 60 (fun k => if k + 1 = 0 then R rb - rb * pv 60 (fun k => x k / (↑k + 1)) rb else x (k + 1 - 1) / ↑(k + 1)) rb = R rb -/ simp
  let e := fun r => R r - pv 61 a r
  let g := fun r => deriv R r - pv 60 x r
  have ce : Continuous e := by fun_prop
  have cg : Continuous g := by fun_prop
  have d (r) : HasDerivAt e (g r) r := (hR.differentiable r).hasDerivAt.sub (ha ▸ pv_der 60 a r)
  have z' : e rb = 0 := by simp [e, z]
  have o (k) (hk : k < 60) : Has IR (fun r => r^k * (r^2*g r)) 0 :=
    ((hI (f := fun r => r^k*(r^2*deriv R r)) (by fun_prop)).sub (Has.sum 60 fun j _ => (hpm (k+j+2)).mul (x j))).to
      (fun r => by simp only [g, mul_sub, pv, mul_sum, sub_right_inj]; sring) (by rw [← hx k hk, sub_eq_zero]; /-> k : ℕ;  hk : k < 60  ⊢ ∑ j ∈ range 60, pm (k + j + 2) * x j = ∑ i ∈ range 60, x i * pm (k + i + 2) -/ sring)
  have o2 (k) (hk : k < 60) : Has IR (fun r => r^k * (r*e r)) 0 :=
    (((ftc rb0.le (fun r => (hasDerivAt_pow (k+2) r).fun_mul (d r)) (by fun_prop)).sub (o k hk)).mul (1/(k+2))).to (fun r => by simp; field_simp; ring) (by simp [z'])
  have y (p) : ∫ r, r^2 * (pv 36 (LR p) r * R r) ∂IR = ∑ i ∈ range 61, a i * yo i p :=
    (((hpv 2 61 36 a (LR p)).add (pvperp (n := 36) (g := fun r => r^2*e r) (fun k hk => (o2 (k+1) (by omega)).to (fun r => by ring) rfl) (LR p))).to (fun r => by simp only [e]; ring) (add_zero _)).e
  simp only [y]; rw [quad_conj]
  --> ⊢ ∑ a_1 ∈ range 61, ∑ b ∈ range 61, (a a_1 * ∑ i ∈ range Lns, ∑ j ∈ range Lns, yo a_1 i * hl l i j * yo b j) * a b ≤ …
  refine (quad_le (H.2.2.1 l hl6) a).trans ?_
  --> ⊢ quad 61 (Qm (↑l * (↑l + 1) / 2)) a ≤ …
  have L0 : (0:ℝ) ≤ l*(l+1)/2 := by positivity
  rw [show (l*(l+1):ℝ) = 2*(l*(l+1)/2) by ring, mul_div_cancel_left₀ _ two_ne_zero]
  --> ⊢ quad 61 (Qm (↑l * (↑l + 1) / 2)) a ≤ ∫ (r : ℝ), (r ^ 2 * deriv R r ^ 2 + 2 * (↑l * (↑l + 1) / 2) * R r ^ 2) / 2 + r * pv 18 Vt r * R r ^ 2 ∂IR
  generalize (l*(l+1)/2:ℝ) = L at *
  --> L : ℝ;  L0 : 0 ≤ L
  --> ⊢ quad 61 (Qm L) a ≤ ∫ (r : ℝ), (r ^ 2 * deriv R r ^ 2 + 2 * L * R r ^ 2) / 2 + r * pv 18 Vt r * R r ^ 2 ∂IR
  have k1 := Has.sq (μ := IR) (n := 61) (fun _ => 1/2) (fun i r => i*r^i) (G := fun i j => i*j/2*pm (i+j)) (fun i _ j _ => ((hpm _).mul _).to (fun r => by ring) rfl) a
  --> k1 : Has IR (fun r => 1 / 2 * (∑ i ∈ range 61, a i * (↑i * r ^ i)) ^ 2) (quad 61 (fun i j => ↑i * ↑j / 2 * pm (i + j)) a)
  have k1' (r : ℝ) : ∑ i ∈ range 61, a i * (i*r^i) = r * pv 60 x r := by
    rw [sum_range_succ', ← ha]; simp [pv, mul_sum]; /-> ⊢ ∑ x ∈ range 60, a (x + 1) * ((↑x + 1) * r ^ (x + 1)) = ∑ i ∈ range 60, r * ((↑i + 1) * a (i + 1) * r ^ i) -/ sring
  have k2 := Has.sq (μ := IR) (n := 61) (fun r => r * pv 18 Vt r) (fun i r => r^i) (fun i _ j _ => (Has.sum 18 fun k _ => (hpm (i+j+k+1)).mul (Vt k)).to (fun r => by simp only [pv, mul_sum, sum_mul]; sring) rfl) a
  --> k2 : Has IR (fun r => r * pv 18 Vt r * (∑ i ∈ range 61, a i * r ^ i) ^ 2) (quad 61 (fun i j => ∑ i_1 ∈ range 18, Vt i_1 * pm (i + j + i_1 + 1)) a)
  have k3 := Has.sq (n := 61) (G := rr) (fun r => r^1) (fun i r => pv 78 (rho i) r) (fun i _ j _ => hpv ..) a
  --> k3 : Has IR (fun r => r ^ 1 * (∑ i ∈ range 61, a i * pv 78 (rho i) r) ^ 2) (quad 61 rr a)
  have k4 : Has IR _ sss := hpv 0 61 61 Sm Sm
  --> k4 : Has IR (fun r => r ^ 0 * (pv 61 Sm r * pv 61 Sm r)) sss
  let Dd := fun k => ∑ j ∈ range 61, a j * Dm j k
  have rh (r) : ∑ j ∈ range 61, a j * pv 78 (rho j) r = pv 61 a r * pv 18 Vt r + pv 60 Dd r := by
    rw [sc (g := fun j => a j * r^j * pv 18 Vt r + a j * pv 60 (Dm j) r), sum_add_distrib, ← sum_mul]
    --> ⊢ (∑ i ∈ range 61, a i * r ^ i) * pv 18 Vt r + ∑ x ∈ range 61, a x * pv 60 (Dm x) r = pv 61 a r * pv 18 Vt r + pv 60 Dd r
    · refine congrArg₂ _ rfl ?_
      --> ⊢ ∑ x ∈ range 61, a x * pv 60 (Dm x) r = pv 60 Dd r
      simp only [pv, Dd, mul_sum, sum_mul]; rw [sum_comm]; /-> ⊢ ∑ y ∈ range 60, ∑ x ∈ range 61, a x * (Dm x y * r ^ y) = ∑ x ∈ range 60, ∑ i ∈ range 61, a i * Dm i x * r ^ x -/ sring
    --> ⊢ ∀ i < 61, a i * pv 78 (rho i) r = a i * r ^ i * pv 18 Vt r + a i * pv 60 (Dm i) r
    intro j hj
    --> j : ℕ;  hj : j < 61  ⊢ a j * pv 78 (rho j) r = a j * r ^ j * pv 18 Vt r + a j * pv 60 (Dm j) r
    rw [mul_assoc, ← mul_add]; refine congrArg _ ?_
    --> ⊢ pv 78 (rho j) r = r ^ j * pv 18 Vt r + pv 60 (Dm j) r
    simp only [pv, rho, add_mul, sum_add_distrib, sum_mul, mul_sum]
    --> ⊢ ∑ x ∈ range 78, ∑ i ∈ range 18, (if i + j = x then Vt i else 0) * r ^ x + ∑ x ∈ range 78, ∑ i ∈ range 60, (if i = x then Dm j i else 0) * r ^ x = ∑ i ∈ range 18, r ^ j * (Vt i * r ^ i) + ∑ k ∈ range 60, Dm j k * r ^ k
    refine congrArg₂ _ ?_ ?_ <;> rw [sum_comm] <;> refine sc fun k hk => ?_
    --> k : ℕ;  hk : k < 18
    --> ⊢ ∑ x ∈ range 78, (if k + j = x then Vt k else 0) * r ^ x = r ^ j * (Vt k * r ^ k)
    · simp [show k+j<78 by omega]; /-> ⊢ Vt k * r ^ (k + j) = r ^ j * (Vt k * r ^ k) -/ ring
    --> k : ℕ;  hk : k < 60  ⊢ ∑ x ∈ range 78, (if k = x then Dm j k else 0) * r ^ x = Dm j k * r ^ k
    · simp [show k<78 by omega]
  have t1 := hI (f := fun r => r^2*g r^2) (by fun_prop)
  --> t1 : Has IR (fun r => r ^ 2 * g r ^ 2) (∫ (r : ℝ), r ^ 2 * g r ^ 2 ∂IR)
  have t2 := hI (f := fun r => r*e r^2) (by fun_prop)
  --> t2 : Has IR (fun r => r * e r ^ 2) (∫ (r : ℝ), r * e r ^ 2 ∂IR)
  have co := coarse H d cg ce z' o
  --> co : 22 * ∫ (r : ℝ), r * e r ^ 2 ∂IR ≤ ∫ (r : ℝ), r ^ 2 * g r ^ 2 ∂IR
  refine le_trans ?_ ((((((((((k1.add ((pvsq 0 61 a).mul L)).add k2).sub k3).sub (k4.mul (L*a 0^2))).add (pvperp o x)).add (t1.mul (1/2))).sub (t2.mul 11)).sub ((pvperp o2 Dd).mul 2)).add (((pvperp o2 fun k => a (k+1)).sub ((pvperp o2 fun k => Sm (k+1)).mul (a 0))).mul (2*L))).le (hI (by fun_prop)) (I0ae fun r h0 h1 => ?_))
  --> ⊢ quad 61 (Qm L) a ≤ quad 61 (fun i j => ↑i * ↑j / 2 * pm (i + j)) a + L * quad 61 (fun i j => pm (i + j + 0)) a + quad 61 (fun i j => ∑ i_1 ∈ range 18, Vt i_1 * pm (i + j + i_1 + 1)) a - quad 61 rr a - L * a 0 ^ 2 * sss + 0 + 1 / 2 * ∫ (r : ℝ), r ^ 2 * g r ^ 2 ∂IR - 11 * ∫ (r : ℝ), r * e r ^ 2 ∂IR - 2 * 0 + 2 * L * (0 - a 0 * 0)
  · have q0 : quad 61 (fun i j => if i = 0 ∧ j = 0 then L*sss else 0) a = a 0*(L*sss)*a 0 := by simp [quad, ite_and]
    unfold Qm; simp only [quad_sub, quad_add, quad_mul, q0, add_zero]; /-> ⊢ … + L * quad 61 (fun i j => pm (i + j)) a + quad 61 (fun i j => ∑ k ∈ range 18, Vt k * pm (i + j + k + 1)) a - a 0 * (L * sss) * a 0 - quad 61 rr a ≤ quad 61 (fun i j => ↑i * ↑j / 2 * pm (i + j)) a + L * quad 61 (fun i j => pm (i + j)) a + quad 61 (fun i j => ∑ k ∈ range 18, Vt k * pm (i + j + k + 1)) a - quad 61 rr a - L * a 0 ^ 2 * sss + … - 11 * ∫ (r : ℝ), r * e r ^ 2 ∂IR - 2 * 0 + 2 * L * (0 - a 0 * 0) -/ linarith
  --> r : ℝ;  h0 : 0 < r;  h1 : r < rb  ⊢ (long)
  · have p := P0 r h0 h1
    --> p : 3 ≤ pv 17 Pc r  ⊢ (long)
    have n : 0 ≤ L*(e r+a 0*pv 61 Sm r)^2 + r*(e r+pv 61 a r * pv 18 Vt r + pv 60 Dd r)^2 + r^2*pv 17 Pc r*e r^2 := by positivity
    rw [k1', rh, show ∑ i ∈ range 61, a i * r^i = pv 61 a r from rfl]
    --> ⊢ 1 / 2 * (r * pv 60 x r) ^ 2 + L * (r ^ 0 * pv 61 a r ^ 2) + r * pv 18 Vt r * pv 61 a r ^ 2 - r ^ 1 * (pv 61 a r * pv 18 Vt r + pv 60 Dd r) ^ 2 - L * a 0 ^ 2 * (r ^ 0 * (pv 61 Sm r * pv 61 Sm r)) + pv 60 x r * (r ^ 2 * g r) + 1 / 2 * (r ^ 2 * g r ^ 2) - 11 * (r * e r ^ 2) - 2 * (pv 60 Dd r * (r * e r)) + 2 * L * (pv 60 (fun k => a (k + 1)) r * (r * e r) - a 0 * (pv 60 (fun k => Sm (k + 1)) r * (r * e r))) ≤ …
    simp only [e, g, pv_shift 60, Vt_eq, show Sm 0 = 1 from rfl] at n ⊢
    --> n : 0 ≤ L * (R r - (a 0 + r * pv 60 (fun k => a (k + 1)) r) + a 0 * (1 + r * pv 60 (fun k => Sm (k + 1)) r)) ^ 2 + r * (R r - (a 0 + r * pv 60 (fun k => a (k + 1)) r) + (a 0 + r * pv 60 (fun k => a (k + 1)) r) * (-10 + r * pv 17 Pc r) + pv 60 Dd r) ^ 2 + r ^ 2 * pv 17 Pc r * (R r - (a 0 + r * pv 60 (fun k => a (k + 1)) r)) ^ 2
    --> ⊢ (long)
    linarith
def wb (r : ℝ) : ℝ := if r < rb then 1 else 0
def vb (r : ℝ) : ℝ := wb r * (pv 17 Pc r - 10/r)
theorem wb_m : Measurable wb := Measurable.ite measurableSet_Iio measurable_const measurable_const
theorem one_body (H : One.Facts) (O : OrbL.Facts) (P0 : ∀ r, 0 < r → r < rb → 3 ≤ pv 17 Pc r) (c : Space) {u} (hu : Test u) :
    quad LM hf (fun a => ∫ x, Lo a (x-c) * u x) ≤ ∫ x, wb ‖x-c‖ * (gradSq u x / 2) + vb ‖x-c‖ * u x^2 := by
  have v (r) : r^2 * vb r = if r < rb then r * pv 18 Vt r else 0 := by
    rw [Vt_eq]; by_cases r = 0 <;> by_cases r < rb <;> simp [vb, wb, *]; field_simp; /-> h✝¹ : ¬r = 0;  h✝ : r < rb  ⊢ r * pv 17 Pc r - 10 = -10 + r * pv 17 Pc r -/ ring
  have E (l R) : radialEnergy wb vb l R = ∫ r, (r^2 * deriv R r^2 + l*(l+1)*R r^2)/2 + r * pv 18 Vt r * R r^2 ∂IR :=
    cut rb fun r _ => by rw [v, wb]; /-> l : ℕ;  R : ℝ → ℝ;  r : ℝ;  x✝ : 0 < r  ⊢ (if r < rb then 1 else 0) * ((r ^ 2 * deriv R r ^ 2 + ↑l * (↑l + 1) * R r ^ 2) / 2) + (if r < rb then r * pv 18 Vt r else 0) * R r ^ 2 = if r < rb then (r ^ 2 * deriv R r ^ 2 + ↑l * (↑l + 1) * R r ^ 2) / 2 + r * pv 18 Vt r * R r ^ 2 else 0 -/ split_ifs <;> ring
  have li {f : ℝ → ℝ} (h : Continuous f) : LocallyIntegrable fun r => if r < rb then f r else 0 := by
    have := (h.locallyIntegrable (μ := volume)).indicator (measurableSet_Iio (a := rb))
    --> this : LocallyIntegrable ((Set.Iio rb).indicator f) volume
    rwa [show (Set.Iio rb).indicator f = fun r => if r < rb then f r else 0 by ext r; simp [Set.indicator]] at this
  refine le_trans ?_ (sum_radialEnergy_le c 6 hu (fun r _ => by unfold wb; positivity) (li continuous_const) (by simp only [v]; exact li (by fun_prop)) wb_m (wb_m.mul (by fun_prop)) fun R _ => ?_)
  swap
  --> R : ℝ → ℝ;  x✝ : Test R  ⊢ 0 ≤ radialEnergy wb vb 6 R
  · rw [E]; refine integral_nonneg_of_ae (I0ae fun r h0 h1 => ?_)
    --> r : ℝ;  h0 : 0 < r;  h1 : r < rb
    --> ⊢ 0 r ≤ (fun r => (r ^ 2 * deriv R r ^ 2 + ↑6 * (↑6 + 1) * R r ^ 2) / 2 + r * pv 18 Vt r * R r ^ 2) r
    have : 0 ≤ 21 + r * pv 18 Vt r := by rw [Vt_eq]; /-> ⊢ 0 ≤ 21 + r * (-10 + r * pv 17 Pc r) -/ nlinarith [P0 r h0 h1, sq_nonneg (r-2), sq_nonneg r]
    simp only [Pi.zero_apply]; push_cast; /-> ⊢ 0 ≤ (r ^ 2 * deriv R r ^ 2 + 6 * (6 + 1) * R r ^ 2) / 2 + r * pv 18 Vt r * R r ^ 2 -/ nlinarith [mul_nonneg this (sq_nonneg (R r)), sq_nonneg (r*deriv R r)]
  --> ⊢ … ≤ ∑ l ∈ range 6, ∑ m ∈ Icc (-↑l) ↑l, radialEnergy wb vb l (partialWave c l m u)
  let y := fun l m p => ∫ r, r^2 * (pv 36 (LR p) r * partialWave c l m u r) ∂IR
  refine le_trans (le_of_eq ?_) (sl fun l hl => sum_le_sum fun m _ => (radial H P0 hl (test_partialWave hu c l m)).trans_eq (E _ _).symm)
  --> ⊢ … = ∑ i ∈ range 6, ∑ i_1 ∈ Icc (-↑i) ↑i, quad Lns (hl i) fun p => ∫ (r : ℝ), r ^ 2 * (pv 36 (LR p) r * partialWave c i i_1 u r) ∂IR
  change _ = ∑ l ∈ range 6, ∑ m ∈ _, quad Lns (hl l) (y l m)
  --> ⊢ … = ∑ l ∈ range 6, ∑ m ∈ Icc (-↑l) ↑l, quad Lns (hl l) (y l m)
  have Y' (a) : ∫ x, Lo a (x-c) * u x = y (ll (Lan a)) (mz (Lan a)) (Lsh a) := by
    have e (x) : Lo a x = timesHarmonic (fun r => if r < rb then pv 36 (LR (Lsh a)) r else 0) (ll (Lan a)) (mz (Lan a)) x := by simp [Lo, sf, timesHarmonic, Y]
    have i : Integrable fun x => Lo a (x-c) * u x := by fun_prop
    simp only [e] at i ⊢
    --> i : Integrable (fun x => timesHarmonic (fun r => if r < rb then pv 36 (LR (Lsh a)) r else 0) (ll (Lan a)) (mz (Lan a)) (x - c) * u x) volume
    --> ⊢ ∫ (x : Space), timesHarmonic (fun r => if r < rb then pv 36 (LR (Lsh a)) r else 0) (ll (Lan a)) (mz (Lan a)) (x - c) * u x = y (ll (Lan a)) (mz (Lan a)) (Lsh a)
    rw [integral_timesHarmonic_mul c i]; /-> ⊢ ∫ (r : ℝ) in Set.Ioi 0, r ^ 2 * ((if r < rb then pv 36 (LR (Lsh a)) r else 0) * partialWave c (ll (Lan a)) (mz (Lan a)) u r) = y (ll (Lan a)) (mz (Lan a)) (Lsh a) -/ exact cut rb fun r _ => by split_ifs <;> ring
  have K : ∀ l < 6, ∀ m < 2*l+1, ll (l*l+m) = l ∧ mz (l*l+m) = (m:ℤ) - l := by decide
  have K2 (l : ℕ) (f : ℤ → ℝ) : ∑ m ∈ Icc (-l:ℤ) l, f m = ∑ m ∈ range (2*l+1), f ((m:ℤ)-l) := by
    rw [Int.Icc_eq_finset_map, sum_map, show ((l:ℤ)+1- -l).toNat = 2*l+1 by omega]; /-> ⊢ ∑ x ∈ range (2 * l + 1), f ((Nat.castEmbedding.trans (addLeftEmbedding (-↑l))) x) = … -/ simp [neg_add_eq_sub]
  simp only [quad, Y', K2]
  --> ⊢ ∑ x ∈ range LM, ∑ x_1 ∈ range LM, y (ll (Lan x)) (mz (Lan x)) (Lsh x) * hf x x_1 * y (ll (Lan x_1)) (mz (Lan x_1)) (Lsh x_1) = ∑ l ∈ range 6, ∑ m ∈ range (2 * l + 1), ∑ i ∈ range Lns, ∑ j ∈ range Lns, y l (↑m - ↑l) i * hl l i j * y l (↑m - ↑l) j
  rw [Lflat O, sc (fun l _ => sum_comm (s := range (2*l+1))), sum_comm]
  --> ⊢ ∑ p ∈ range Lns, ∑ m ∈ range (2 * Lls p + 1), ∑ x ∈ range LM, y (ll (Lan (Loff p + m))) (mz (Lan (Loff p + m))) (Lsh (Loff p + m)) * hf (Loff p + m) x * y (ll (Lan x)) (mz (Lan x)) (Lsh x) = ∑ y_1 ∈ range Lns, ∑ x ∈ range 6, ∑ x_1 ∈ range (2 * x + 1), ∑ j ∈ range Lns, y x (↑x_1 - ↑x) y_1 * hl x y_1 j * y x (↑x_1 - ↑x) j
  refine sc fun p hp => ?_
  --> p : ℕ;  hp : p < Lns
  --> ⊢ … = ∑ x ∈ range 6, ∑ x_1 ∈ range (2 * x + 1), ∑ j ∈ range Lns, y x (↑x_1 - ↑x) p * hl x p j * y x (↑x_1 - ↑x) j
  rw [s1 (n := 6) (Lls p) (O.2.1 p hp 0 (by omega)).1 (fun l _ ne => by simp [hl, ne.symm])]
  --> ⊢ … = ∑ x ∈ range (2 * Lls p + 1), ∑ j ∈ range Lns, y (Lls p) (↑x - ↑(Lls p)) p * hl (Lls p) p j * y (Lls p) (↑x - ↑(Lls p)) j
  refine sc fun m hm => ?_
  --> m : ℕ;  hm : m < 2 * Lls p + 1
  --> ⊢ … = ∑ j ∈ range Lns, y (Lls p) (↑m - ↑(Lls p)) p * hl (Lls p) p j * y (Lls p) (↑m - ↑(Lls p)) j
  rw [Lflat O]; refine sc fun q hq => ?_
  --> q : ℕ;  hq : q < Lns
  --> ⊢ ∑ m_1 ∈ range (2 * Lls q + 1), … * hf (Loff p + m) (Loff q + m_1) * y (ll (Lan (Loff q + m_1))) (mz (Lan (Loff q + m_1))) (Lsh (Loff q + m_1)) = y (Lls p) (↑m - ↑(Lls p)) p * hl (Lls p) p q * y (Lls p) (↑m - ↑(Lls p)) q
  obtain ⟨a0, -, a1, a2⟩ := O.2.1 p hp m hm
  --> a0 : Lls p < 6;  a1 : Lsh (Loff p + m) = p;  a2 : Lan (Loff p + m) = Lls p * Lls p + m
  by_cases e : Lls q = Lls p
  --> e : Lls q = Lls p
  · obtain ⟨-, -, b1, b2⟩ := O.2.1 q hq m (by omega)
    --> b1 : Lsh (Loff q + m) = q;  b2 : Lan (Loff q + m) = Lls q * Lls q + m
    rw [s1 m (by omega)]
    --> ⊢ … * hf (Loff p + m) (Loff q + m) * y (ll (Lan (Loff q + m))) (mz (Lan (Loff q + m))) (Lsh (Loff q + m)) = …
    · simp [hf, hl, a1, a2, b1, b2, e, K _ a0 m hm]
    --> ⊢ ∀ i < 2 * Lls q + 1, i ≠ m → … * hf (Loff p + m) (Loff q + i) * y (ll (Lan (Loff q + i))) (mz (Lan (Loff q + i))) (Lsh (Loff q + i)) = 0
    intro k hk ne; /-> k : ℕ;  hk : k < 2 * Lls q + 1;  ne : k ≠ m  ⊢ … * hf (Loff p + m) (Loff q + k) * y (ll (Lan (Loff q + k))) (mz (Lan (Loff q + k))) (Lsh (Loff q + k)) = 0 -/ simp [hf, a2, (O.2.1 q hq k hk).2.2.2, e, ne.symm]
  --> e : ¬Lls q = Lls p
  · rw [hl, if_neg (by tauto), mul_zero, zero_mul]
    --> ⊢ ∑ m_1 ∈ range (2 * Lls q + 1), y (ll (Lan (Loff p + m))) (mz (Lan (Loff p + m))) (Lsh (Loff p + m)) * hf (Loff p + m) (Loff q + m_1) * y (ll (Lan (Loff q + m_1))) (mz (Lan (Loff q + m_1))) (Lsh (Loff q + m_1)) = 0
    refine sz fun k hk => ?_
    --> k : ℕ;  hk : k < 2 * Lls q + 1
    --> ⊢ … * hf (Loff p + m) (Loff q + k) * y (ll (Lan (Loff q + k))) (mz (Lan (Loff q + k))) (Lsh (Loff q + k)) = 0
    obtain ⟨b0, -, b1, b2⟩ := O.2.1 q hq k hk
    --> b0 : Lls q < 6;  b1 : Lsh (Loff q + k) = q;  b2 : Lan (Loff q + k) = Lls q * Lls q + k
    rw [hf, if_neg, mul_zero, zero_mul]
    --> ⊢ ¬Lan (Loff p + m) = Lan (Loff q + k)
    rw [a2, b2]; intro h; apply e; /-> h : Lls p * Lls p + m = Lls q * Lls q + k  ⊢ Lls q = Lls p -/ rw [← (K _ b0 k hk).1, ← h, (K _ a0 m hm).1]
end Ne13
end
end

-- Module Geo
def Geo.Facts : Prop :=
  (∀ «n» : ℕ, «n» < (129600 : ℕ) → ((Numerics.«Tb» («n» + (1 : ℕ))) ≤ (Numerics.«Tb» «n»))) ∧
  (∀ «i» : ℕ, «i» < (1122 : ℕ) → (∀ «j» : ℕ, «j» < (1122 : ℕ) → (∀ «k» : ℕ, «k» < (1122 : ℕ) → ((∑ «a» ∈ Finset.range (13 : ℕ), (Numerics.«Tc» (((Numerics.«lo» «i» «a» (0 : ℕ)) + … (the rest restates the numerics in Lean)
section
noncomputable section
namespace Ne13
open QM Numerics Finset
set_option maxHeartbeats 1000000
theorem soft_eq : soft = softCoulomb := by ext m r; rw [softCoulomb_eq_boys]; /-> m r : ℝ  ⊢ soft m r = 2 * m / √Real.pi * boys 0 (m ^ 2 * r ^ 2) -/ rfl
theorem soft_mul (m r) : r * softCoulomb m r = softCoulomb (m*r) 1 := by simp only [softCoulomb_eq_boys, mul_pow, one_pow, mul_one]; /-> ⊢ r * (2 * m / √Real.pi * boys 0 (m ^ 2 * r ^ 2)) = 2 * (m * r) / √Real.pi * boys 0 (m ^ 2 * r ^ 2) -/ ring
theorem soft_anti {m a b} (h : 0 ≤ m) (h0 : 0 ≤ a) (l : a ≤ b) : softCoulomb m b ≤ softCoulomb m a := by
  refine mul_le_mul_of_nonneg_left (intervalIntegral.integral_mono h (Continuous.intervalIntegrable (by fun_prop) _ _) (Continuous.intervalIntegrable (by fun_prop) _ _) fun t => ?_) (by positivity)
  simp only [neg_mul]; gcongr
theorem tay (t n) {a h r : ℝ} (h0 : a ≤ r) (h1 : r - a ≤ h) : |pv (n+1) (tc t) r - tv t (n+1) a| ≤ te t (n+1) a h := by
  have : pv (n+1) (tc t) r = ∑ i ∈ range (n+1), (∑ k ∈ range (n+1), tcc t k i * a^(k-i)) * (r-a)^i := by
    simp only [sum_mul]; rw [sum_comm]; refine sc fun k hk => ?_
    --> k : ℕ;  hk : k < n + 1  ⊢ tc t k * r ^ k = ∑ x ∈ range (n + 1), tcc t k x * a ^ (k - x) * (r - a) ^ x
    conv_lhs => rw [← sub_add_cancel r a, add_pow]
    --> ⊢ tc t k * ∑ m ∈ range (k + 1), (r - a) ^ m * a ^ (k - m) * ↑(k.choose m) = …
    rw [sum_subset (range_mono hk) (fun i _ h => by simp [Nat.choose_eq_zero_of_lt (show k < i by simpa using h)]), mul_sum]
    --> ⊢ ∑ i ∈ range (n + 1), tc t k * ((r - a) ^ i * a ^ (k - i) * ↑(k.choose i)) = …
    simp only [tcc]; /-> ⊢ … = ∑ x ∈ range (n + 1), tc t k * ↑(k.choose x) * a ^ (k - x) * (r - a) ^ x -/ sring
  rw [this, sum_range_succ', show (∑ k ∈ range (n+1), tcc t k 0 * a^(k-0)) * (r-a)^0 = tv t (n+1) a by simp [tv, tcc], add_sub_cancel_right]
  --> ⊢ |∑ k ∈ range n, (∑ k_1 ∈ range (n + 1), tcc t k_1 (k + 1) * a ^ (k_1 - (k + 1))) * (r - a) ^ (k + 1)| ≤ te t (n + 1) a h
  refine (abs_sum_le_sum_abs _ _).trans (sl fun i _ => ?_)
  --> i : ℕ;  x✝ : i < n
  --> ⊢ |(∑ k ∈ range (n + 1), tcc t k (i + 1) * a ^ (k - (i + 1))) * (r - a) ^ (i + 1)| ≤ |∑ k ∈ range (n + 1), tcc t k (i + 1) * (fun k => a ^ k) (k - (i + 1))| * h ^ (i + 1)
  have := sub_nonneg.2 h0
  --> this : 0 ≤ r - a
  rw [abs_mul, abs_pow, abs_of_nonneg this]; dsimp only; /-> ⊢ |∑ k ∈ range (n + 1), tcc t k (i + 1) * a ^ (k - (i + 1))| * (r - a) ^ (i + 1) ≤ |∑ k ∈ range (n + 1), tcc t k (i + 1) * a ^ (k - (i + 1))| * h ^ (i + 1) -/ gcongr
def Ph (r : ℝ) : ℝ := Tc ⌊(r/0.02086)^2⌋₊ / 1000000000
theorem grid (H : Geo.Facts) (x : Space) : ∑ a ∈ range 13, Ph ‖x - Rn a‖ ≤ 0.39 := by
  have an : Antitone Tc := antitone_nat_of_succ_le fun n => by
    --> n : ℕ  ⊢ Tc (n + 1) ≤ Tc n
    unfold Tc; by_cases h : n < 129600
    --> h : n < 129600  ⊢ Tb (min (n + 1) 129600) ≤ Tb (min n 129600)
    · rw [min_eq_left (by omega), min_eq_left h.le]; /-> ⊢ Tb (n + 1) ≤ Tb n -/ exact H.1 n h
    --> h : ¬n < 129600  ⊢ Tb (min (n + 1) 129600) ≤ Tb (min n 129600)
    · rw [min_eq_right (by omega), min_eq_right (by omega)]
  have c (y : ℝ) : ∃ i < 1122, ∀ a k, (lo i a k : ℝ) ≤ ((y - XN a k)/0.02086)^2 := by
    obtain ⟨z, rfl⟩ : ∃ z : ℝ, y = (z-561)*0.02086 := ⟨y/0.02086+561, by ring⟩
    --> ⊢ ∃ i < 1122, ∀ (a k : ℕ), ↑(lo i a k) ≤ (((z - 561) * 2086e-5 - XN a k) / 2086e-5) ^ 2
    refine ⟨min ⌊z⌋₊ 1121, by omega, fun a k => ?_⟩
    --> a k : ℕ  ⊢ ↑(lo (min ⌊z⌋₊ 1121) a k) ≤ (((z - 561) * 2086e-5 - XN a k) / 2086e-5) ^ 2
    have : cN a k < 3 := Nat.mod_lt _ (by omega)
    rw [show ((z-561)*0.02086 - XN a k)/0.02086 = z - (361+200*cN a k : ℕ) by unfold XN; push_cast; ring, lo, Nat.cast_pow, ← sq_abs (z-_)]
    --> ⊢ ↑(min ⌊z⌋₊ 1121 - (361 + 200 * cN a k) + (361 + 200 * cN a k - (min ⌊z⌋₊ 1121 + 1))) ^ 2 ≤ |z - ↑(361 + 200 * cN a k)| ^ 2
    gcongr
    --> ⊢ … ≤ |z - ↑(361 + 200 * cN a k)|
    generalize hc : 361+200*cN a k = c
    --> c : ℕ;  hc : 361 + 200 * cN a k = c  ⊢ ↑(min ⌊z⌋₊ 1121 - c + (c - (min ⌊z⌋₊ 1121 + 1))) ≤ |z - ↑c|
    generalize hi : min ⌊z⌋₊ 1121 - c + (c - (min ⌊z⌋₊ 1121+1)) = d
    --> d : ℕ;  hi : min ⌊z⌋₊ 1121 - c + (c - (min ⌊z⌋₊ 1121 + 1)) = d  ⊢ ↑d ≤ |z - ↑c|
    obtain h | h | h : d = 0 ∨ d+c ≤ ⌊z⌋₊ ∨ d+⌊z⌋₊+1 ≤ c := by omega
    · simp [h]
    · rw [Nat.le_floor_iff' (by omega)] at h; push_cast at h; /-> h : ↑d + ↑c ≤ z -/ linarith [le_abs_self (z-c)]
    · rify at h; /-> h : ↑d + ↑⌊z⌋₊ + 1 ≤ ↑c -/ linarith [neg_le_abs (z-c), Nat.lt_floor_add_one z]
  choose I l h using c
  --> I : ℝ → ℕ;  l : ∀ (y : ℝ), I y < 1122
  --> h : ∀ (y : ℝ) (a k : ℕ), ↑(lo (I y) a k) ≤ ((y - XN a k) / 2086e-5) ^ 2
  have := H.2.1 _ (l (x 0)) _ (l (x 1)) _ (l (x 2))
  --> this : ∑ a ∈ range 13, Tc (lo (I (x.ofLp 0)) a 0 + lo (I (x.ofLp 1)) a 1 + lo (I (x.ofLp 2)) a 2) ≤ 390000000
  have k : ∑ a ∈ range 13, Tc ⌊(‖x - Rn a‖/0.02086)^2⌋₊ ≤ 390000000 := le_trans (sum_le_sum fun a _ => an (Nat.le_floor (by
    --> a : ℕ;  x✝ : a ∈ range 13
    --> ⊢ ↑(lo (I (x.ofLp 0)) a 0 + lo (I (x.ofLp 1)) a 1 + lo (I (x.ofLp 2)) a 2) ≤ (‖x - Rn a‖ / 2086e-5) ^ 2
    push_cast; grw [h, h, h]; simp [div_pow, EuclideanSpace.norm_sq_eq, Fin.sum_univ_three, Rn, add_div]))) this
  rify at k; simp only [Ph, ← sum_div]; /-> k : ∑ x_1 ∈ range 13, ↑(Tc ⌊(‖x - Rn x_1‖ / 2086e-5) ^ 2⌋₊) ≤ 390000000  ⊢ (∑ i ∈ range 13, ↑(Tc ⌊(‖x - Rn i‖ / 2086e-5) ^ 2⌋₊)) / 1000000000 ≤ 0.39 -/ linarith
theorem gs_le {n : ℕ} {r : ℝ} (h : 0 < r) (l : n ≤ (r/0.02086)^2*16) : gs n ≤ r := by
  have : √(n/16) ≤ r/0.02086 := Real.sqrt_le_iff.2 ⟨by positivity, by linarith⟩
  unfold gs; norm_num at this ⊢; /-> this : √↑n / 4 ≤ r / (1043 / 50000)  ⊢ 1043 / 50000 * (√↑n / 4) ≤ r -/ linarith
theorem nu0 : 0 ≤ nu := by unfold nu; /-> ⊢ 0 ≤ 1 / √4.56 -/ positivity
theorem inside (H : Geo.Facts) (r) (h0 : 0 < r) (h1 : r < rb) : 3 ≤ pv 17 Pc r ∧ pv 17 Pc r ≤ 10.00002 * softCoulomb nu r + Ph r := by
  have p : 0 ≤ (r/0.02086)^2*16 := by positivity
  have a := gs_le h0 (Nat.floor_le p)
  --> a : gs ⌊(r / 2086e-5) ^ 2 * 16⌋₊ ≤ r
  have l := Nat.lt_floor_add_one ((r/0.02086)^2*16)
  --> l : (r / 2086e-5) ^ 2 * 16 < ↑⌊(r / 2086e-5) ^ 2 * 16⌋₊ + 1
  have c := H.2.2.1 _ ((Nat.floor_lt p).2 (by grw [h1]; /-> ⊢ (rb / 2086e-5) ^ 2 * 16 ≤ ↑319821 -/ norm_num [rb]))
  --> c : 0 ≤ ins ⌊(r / 2086e-5) ^ 2 * 16⌋₊
  have e : ⌊(r/0.02086)^2*16⌋₊ / 16 = ⌊(r/0.02086)^2⌋₊ := by rw [← Nat.floor_div_natCast]; /-> ⊢ ⌊(r / 2086e-5) ^ 2 * 16 / ↑16⌋₊ = ⌊(r / 2086e-5) ^ 2⌋₊ -/ simp
  generalize ⌊(r/0.02086)^2*16⌋₊ = n at *
  --> n : ℕ;  a : gs n ≤ r;  l : (r / 2086e-5) ^ 2 * 16 < ↑n + 1;  c : 0 ≤ ins n
  --> e : n / 16 = ⌊(r / 2086e-5) ^ 2⌋₊
  have b : r ≤ gs (n+1) := by
    have : r/0.02086 ≤ √((n+1)/16) := Real.le_sqrt_of_sq_le (by linarith)
    unfold gs; norm_num at this ⊢; /-> this : r / (1043 / 50000) ≤ √(↑n + 1) / 4  ⊢ r ≤ 1043 / 50000 * (√(↑n + 1) / 4) -/ linarith
  have t := abs_le.1 (tay 1 16 a (sub_le_sub_right b _))
  --> t : -te 1 (16 + 1) (gs n) (gs (n + 1) - gs n) ≤ pv (16 + 1) (tc 1) r - tv 1 (16 + 1) (gs n) ∧ pv (16 + 1) (tc 1) r - tv 1 (16 + 1) (gs n) ≤ te 1 (16 + 1) (gs n) (gs (n + 1) - gs n)
  rw [show pv (16+1) (tc 1) r = pv 17 Pc r from sc fun k hk => by simp [tc, show k < 17 from hk]] at t
  --> t : … ≤ pv 17 Pc r - tv 1 (16 + 1) (gs n) ∧ pv 17 Pc r - tv 1 (16 + 1) (gs n) ≤ …
  simp only [ins, le_min_iff, soft_eq, e] at c
  --> c : 0 ≤ tv 1 17 (gs n) - te 1 17 (gs n) (gs (n + 1) - gs n) - 3 ∧ 0 ≤ 10.00002 * softCoulomb nu (gs (n + 1)) + ↑(Tc ⌊(r / 2086e-5) ^ 2⌋₊) / 1000000000 - tv 1 17 (gs n) - te 1 17 (gs n) (gs (n + 1) - gs n)
  have := soft_anti nu0 h0.le b
  --> this : softCoulomb nu (gs (n + 1)) ≤ softCoulomb nu r
  unfold Ph; /-> ⊢ 3 ≤ pv 17 Pc r ∧ pv 17 Pc r ≤ 10.00002 * softCoulomb nu r + ↑(Tc ⌊(r / 2086e-5) ^ 2⌋₊) / 1000000000 -/ constructor <;> linarith
theorem allr (H : Geo.Facts) (r) (h0 : 0 < r) : vb r ≤ 10.00002 * softCoulomb nu r - 10/r + Ph r := by
  unfold vb wb; split_ifs with h
  --> h : r < rb  ⊢ 1 * (pv 17 Pc r - 10 / r) ≤ 10.00002 * softCoulomb nu r - 10 / r + Ph r
  · linarith [inside H r h0 h]
  --> h : ¬r < rb  ⊢ 0 * (pv 17 Pc r - 10 / r) ≤ 10.00002 * softCoulomb nu r - 10 / r + Ph r
  have l : 19988 ≤ ⌊(r/0.02086)^2⌋₊ := Nat.le_floor (by grw [← (rbv ▸ not_lt.1 h : 755/256 ≤ r)]; /-> ⊢ ↑19988 ≤ (755 / 256 / 2086e-5) ^ 2 -/ norm_num)
  have c := (H.2.2.2.1 (min ⌊(r/0.02086)^2⌋₊ 129600) (by omega)).resolve_left (by omega)
  --> c : 10 ≤ 10.00002 * soft (nu * gs (16 * min ⌊(r / 2086e-5) ^ 2⌋₊ 129600)) 1 + gs (16 * min ⌊(r / 2086e-5) ^ 2⌋₊ 129600) * (↑(Tb (min ⌊(r / 2086e-5) ^ 2⌋₊ 129600)) / 1000000000)
  have a := gs_le (n := 16 * min ⌊(r/0.02086)^2⌋₊ 129600) h0 (by push_cast; grw [min_le_left, Nat.floor_le (sq_nonneg _)]; /-> ⊢ 16 * (r / 2086e-5) ^ 2 ≤ (r / 2086e-5) ^ 2 * 16 -/ linarith)
  --> a : gs (16 * min ⌊(r / 2086e-5) ^ 2⌋₊ 129600) ≤ r
  have m := softCoulomb_mono 1 (mul_le_mul_of_nonneg_left a nu0)
  --> m : (fun x => softCoulomb x 1) (nu * gs (16 * min ⌊(r / 2086e-5) ^ 2⌋₊ 129600)) ≤ (fun x => softCoulomb x 1) (nu * r)
  have k := mul_le_mul_of_nonneg_right a (show 0 ≤ Ph r by unfold Ph; /-> ⊢ 0 ≤ ↑(Tc ⌊(r / 2086e-5) ^ 2⌋₊) / 1000000000 -/ positivity)
  --> k : gs (16 * min ⌊(r / 2086e-5) ^ 2⌋₊ 129600) * Ph r ≤ r * Ph r
  simp only [← soft_mul nu r] at m
  --> m : softCoulomb (nu * gs (16 * min ⌊(r / 2086e-5) ^ 2⌋₊ 129600)) 1 ≤ r * softCoulomb nu r
  have : 10/r ≤ 10.00002 * softCoulomb nu r + Ph r := by
    rw [div_le_iff₀ h0]; simp only [Ph, Tc, soft_eq] at *; /-> k : … * (↑(Tb (min ⌊(r / 2086e-5) ^ 2⌋₊ 129600)) / 1000000000) ≤ r * (↑(Tb (min ⌊(r / 2086e-5) ^ 2⌋₊ 129600)) / 1000000000);  c : 10 ≤ 10.00002 * softCoulomb … 1 + …  ⊢ 10 ≤ (10.00002 * softCoulomb nu r + ↑(Tb (min ⌊(r / 2086e-5) ^ 2⌋₊ 129600)) / 1000000000) * r -/ linarith
  linarith
def ws (r : ℝ) : ℝ := 1/r - softCoulomb (1/2) r
theorem kw (H : Geo.Facts) {x : Space} (h0 : 0 < ‖x‖) (h1 : ‖x‖ < 5.9) : 1 ≤ ker Lne Lv x * ws ‖x‖ := by
  obtain ⟨⟨a, b, c⟩, d, -⟩ := H.2.2.2.2
  --> a : Lne = 26;  b : Lv 0 = 0;  c : Lv 1 = 0
  --> d : ∀ n < 413000, 1 ≤ max 0 (tv 0 24 (↑n / 70000) - te 0 24 (↑n / 70000) (1 / 70000)) * (1 - soft (1 / 2 * ((↑n + 1) / 70000)) 1)
  unfold ker; generalize ‖x‖ = r at *
  --> r : ℝ;  h0 : 0 < r;  h1 : r < 5.9  ⊢ 1 ≤ pv Lne Lv r / r * ws r
  have p : 0 ≤ r*70000 := by positivity
  have k := d _ ((Nat.floor_lt p).2 (by push_cast; /-> ⊢ r * 70000 < 413000 -/ linarith))
  --> k : 1 ≤ max 0 (tv 0 24 (↑⌊r * 70000⌋₊ / 70000) - te 0 24 (↑⌊r * 70000⌋₊ / 70000) (1 / 70000)) * (1 - soft (1 / 2 * ((↑⌊r * 70000⌋₊ + 1) / 70000)) 1)
  have l := Nat.floor_le p
  --> l : ↑⌊r * 70000⌋₊ ≤ r * 70000
  have u := Nat.lt_floor_add_one (r*70000)
  --> u : r * 70000 < ↑⌊r * 70000⌋₊ + 1
  generalize ⌊r*70000⌋₊ = n at *
  --> n : ℕ
  --> k : 1 ≤ max 0 (tv 0 24 (↑n / 70000) - te 0 24 (↑n / 70000) (1 / 70000)) * (1 - soft (1 / 2 * ((↑n + 1) / 70000)) 1)
  --> l : ↑n ≤ r * 70000;  u : r * 70000 < ↑n + 1
  have e : pv Lne Lv r / r * ws r = pv 24 (tc 0) r * (1 - softCoulomb (1/2*r) 1) := by
    rw [a, pv_shift 25, pv_shift 24, ← soft_mul, ws]; simp only [zero_add, b, c]
    --> ⊢ r * (r * pv 24 (fun k => Lv (k + 1 + 1)) r) / r * (1 / r - softCoulomb (1 / 2) r) = pv 24 (tc 0) r * (1 - r * softCoulomb (1 / 2) r)
    change r*(r*pv 24 (tc 0) r)/r*_ = _; /-> ⊢ r * (r * pv 24 (tc 0) r) / r * (1 / r - softCoulomb (1 / 2) r) = … -/ field_simp
  have t := abs_le.1 (tay 0 23 (a := n/70000) (h := 1/70000) (r := r) (by linarith) (by linarith))
  --> t : -te 0 (23 + 1) (↑n / 70000) (1 / 70000) ≤ pv (23 + 1) (tc 0) r - tv 0 (23 + 1) (↑n / 70000) ∧ pv (23 + 1) (tc 0) r - tv 0 (23 + 1) (↑n / 70000) ≤ te 0 (23 + 1) (↑n / 70000) (1 / 70000)
  have m := softCoulomb_mono 1 (show 1/2*r ≤ 1/2*((n+1)/70000) by linarith)
  --> m : (fun x => softCoulomb x 1) (1 / 2 * r) ≤ (fun x => softCoulomb x 1) (1 / 2 * ((↑n + 1) / 70000))
  rw [soft_eq, max_def] at k; split_ifs at k with h
  --> h : 0 ≤ tv 0 24 (↑n / 70000) - te 0 24 (↑n / 70000) (1 / 70000)
  --> k : 1 ≤ … * (1 - softCoulomb (1 / 2 * ((↑n + 1) / 70000)) 1)
  · rw [e]; /-> ⊢ 1 ≤ pv 24 (tc 0) r * (1 - softCoulomb (1 / 2 * r) 1) -/ exact k.trans (mul_le_mul (by linarith) (by linarith) (by linarith [softCoulomb_le (1/2*((n+1)/70000)) one_pos]) (by linarith))
  --> h : ¬0 ≤ tv 0 24 (↑n / 70000) - te 0 24 (↑n / 70000) (1 / 70000)
  --> k : 1 ≤ 0 * (1 - softCoulomb (1 / 2 * ((↑n + 1) / 70000)) 1)
  · linarith

-- Left out here: 6 repetitive declarations (Facts, S2, S4, …, s34).
section
variable {n : ℕ} {f g : ℕ → ℕ → ℕ → ℕ → ℝ}
theorem S4c (h : ∀ a < n, ∀ b < n, ∀ c < n, ∀ d < n, f a b c d = g a b c d) : S4 n f = S4 n g :=
  sc fun a ha => sc fun b hb => sc fun c hc => sc fun d hd => h a ha b hb c hc d hd
theorem S4l (h : ∀ a < n, ∀ b < n, ∀ c < n, ∀ d < n, f a b c d ≤ g a b c d) : S4 n f ≤ S4 n g :=
  sl fun a ha => sl fun b hb => sl fun c hc => sl fun d hd => h a ha b hb c hc d hd
theorem S4add : (S4 n fun a b c d => f a b c d + g a b c d) = S4 n f + S4 n g := by simp only [S4, sum_add_distrib]
theorem S4mul (k : ℝ) : (S4 n fun a b c d => k * f a b c d) = k * S4 n f := by simp only [S4, mul_sum]
theorem S4sum (m) (f : ℕ → ℕ → ℕ → ℕ → ℕ → ℝ) : (S4 n fun a b c d => ∑ k ∈ range m, f k a b c d) = ∑ k ∈ range m, S4 n (f k) := by
  simp only [S4, sum_comm (s := range n) (t := range m)]
theorem S2sum (m) (f : ℕ → ℕ → ℕ → ℝ) : (S2 n fun a b => ∑ k ∈ range m, f k a b) = ∑ k ∈ range m, S2 n (f k) := by
  simp only [S2, sum_comm (s := range n) (t := range m)]
end
theorem ll_eq : ∀ l < 6, ∀ m < 2*l+1, ll (l*l+m) = l := by decide
def cpl (c m p q : ℕ) (b : ℕ → ℕ → ℝ) : ℝ := ∑ i ∈ range (2*Lls p+1), ∑ j ∈ range (2*Lls q+1), Cc c m (Lls p*Lls p+i) (Lls q*Lls q+j) * b (Loff p+i) (Loff q+j)
theorem chan (H : Chan.Facts) (O : OrbL.Facts) {c} (hc : c < 20) (m) (f x : ℕ → ℕ → ℝ) :
    (S2 LM fun a b => f (Lsh a) (Lsh b) * (Cc c m (Lan a) (Lan b) * x a b)) = ∑ i ∈ range (nc c), f (P1 c i) (P2 c i) * cpl c m (P1 c i) (P2 c i) x := by
  trans ∑ p ∈ range Lns, ∑ q ∈ range Lns, f p q * cpl c m p q x
  --> ⊢ … = ∑ p ∈ range Lns, ∑ q ∈ range Lns, f p q * cpl c m p q x
  · simp only [S2, Lflat O, cpl, mul_sum]; refine sc fun p hp => ?_
    --> p : ℕ;  hp : p < Lns
    --> ⊢ ∑ m_1 ∈ range (2 * Lls p + 1), ∑ p_1 ∈ range Lns, ∑ m_2 ∈ range (2 * Lls p_1 + 1), f (Lsh (Loff p + m_1)) (Lsh (Loff p_1 + m_2)) * (Cc c m (Lan (Loff p + m_1)) (Lan (Loff p_1 + m_2)) * x (Loff p + m_1) (Loff p_1 + m_2)) = ∑ q ∈ range Lns, ∑ x_1 ∈ range (2 * Lls p + 1), ∑ i ∈ range (2 * Lls q + 1), f p q * (Cc c m (Lls p * Lls p + x_1) (Lls q * Lls q + i) * x (Loff p + x_1) (Loff q + i))
    rw [sum_comm]; refine sc fun q hq => sc fun i hi => sc fun j hj => ?_
    --> q : ℕ;  hq : q < Lns;  i : ℕ;  hi : i < 2 * Lls p + 1;  j : ℕ;  hj : j < 2 * Lls q + 1
    --> ⊢ f (Lsh (Loff p + i)) (Lsh (Loff q + j)) * (Cc c m (Lan (Loff p + i)) (Lan (Loff q + j)) * x (Loff p + i) (Loff q + j)) = f p q * (Cc c m (Lls p * Lls p + i) (Lls q * Lls q + j) * x (Loff p + i) (Loff q + j))
    simp only [(O.2.1 p hp i hi).2.2, (O.2.1 q hq j hj).2.2]
  --> ⊢ ∑ p ∈ range Lns, ∑ q ∈ range Lns, f p q * cpl c m p q x = …
  rw [← sum_product']; symm
  --> ⊢ … = ∑ x_1 ∈ range Lns ×ˢ range Lns, f x_1.1 x_1.2 * cpl c m x_1.1 x_1.2 x
  have B := H.2.1 c hc
  --> B : ∀ i < nc c, P1 c i < Lns ∧ P2 c i < Lns ∧ ix c (P1 c i) (P2 c i) = i ∧ okc c (Lls (P1 c i)) (Lls (P2 c i)) = 1
  refine sum_of_injOn (fun i => (P1 c i, P2 c i)) (fun i hi j hj e => ?_) (fun i hi => ?_) (fun p hp n => ?_) (fun _ _ => rfl)
  --> i : ℕ;  hi : i ∈ ↑(range (nc c));  j : ℕ;  hj : j ∈ ↑(range (nc c))
  --> e : (fun i => (P1 c i, P2 c i)) i = (fun i => (P1 c i, P2 c i)) j  ⊢ i = j
  · simp at hi hj e; /-> hi : i < nc c;  hj : j < nc c;  e : P1 c i = P1 c j ∧ P2 c i = P2 c j -/ rw [← (B i hi).2.2.1, e.1, e.2, (B j hj).2.2.1]
  --> i : ℕ;  hi : i ∈ ↑(range (nc c))  ⊢ (fun i => (P1 c i, P2 c i)) i ∈ ↑(range Lns ×ˢ range Lns)
  · simp at hi; /-> hi : i < nc c -/ simp [B i hi]
  --> p : ℕ × ℕ;  hp : p ∈ range Lns ×ˢ range Lns;  n : p ∉ (fun i => (P1 c i, P2 c i)) '' ↑(range (nc c))
  --> ⊢ f p.1 p.2 * cpl c m p.1 p.2 x = 0
  · simp at hp
    --> hp : p.1 < Lns ∧ p.2 < Lns
    obtain ⟨l, h | h⟩ := H.1 c hc _ hp.1 _ hp.2
    --> l : ix c p.1 p.2 < nc c;  h : okc c (Lls p.1) (Lls p.2) ≠ 1
    · refine mul_eq_zero_of_right _ (sz fun i hi => sz fun j hj => ?_)
      --> i : ℕ;  hi : i < 2 * Lls p.1 + 1;  j : ℕ;  hj : j < 2 * Lls p.2 + 1
      --> ⊢ Cc c m (Lls p.1 * Lls p.1 + i) (Lls p.2 * Lls p.2 + j) * x (Loff p.1 + i) (Loff p.2 + j) = 0
      rw [Cc, ll_eq _ (O.2.1 _ hp.1 i hi).1 i hi, ll_eq _ (O.2.1 _ hp.2 j hj).1 j hj, if_neg h, zero_mul]
    --> l : ix c p.1 p.2 < nc c;  h : P1 c (ix c p.1 p.2) = p.1 ∧ P2 c (ix c p.1 p.2) = p.2
    · exact (n ⟨_, mem_range.2 l, Prod.ext h.1 h.2⟩).elim
def Ten (W : ℕ → ℕ → ℕ → ℕ → ℕ → ℝ) (a b e d : ℕ) : ℝ := ∑ c ∈ range 20, W c (Lsh a) (Lsh b) (Lsh e) (Lsh d) * FF (Lan a) (Lan b) (Lan e) (Lan d) c
end Ne13
end
end

-- Module Sos
def Sos.Facts : Prop :=
  (∀ «a» : ℕ, «a» < (36 : ℕ) → (∀ «b» : ℕ, «b» < (36 : ℕ) → (∀ «e» : ℕ, «e» < (36 : ℕ) → (∀ «d» : ℕ, «d» < (36 : ℕ) → (∀ «t» : ℕ, «t» < (5 : ℕ) → ((∑ «k» ∈ Finset.range (20 : ℕ), (|((Numerics.«FP» «t» «a» «b» «e» «d» «k») - (∑ «c» ∈ Finset.range (20 : ℕ), ((Numerics.«rc» (Numerics.«ll» «a») (Numerics.«ll» «b») (Numerics.«ll» «e») (Numerics.«ll» «d») «t» «k» «c») * (Numerics.«FF» «a» «b» «e» «d» «c»))))|)) ≤ ((1 : ℝ) / (((10 : ℝ)) ^ (26 : ℕ))))))))) ∧
  (∀ «t» : ℕ, «t» < (3 : ℕ) → (∀ «c» : ℕ, «c» < (20 : ℕ) → (∀ «i» : ℕ, «i» < (Numerics.«nc» «c») → (∀ «j» : ℕ, «j» < (Numerics.«nc» «c») → ((|(Numerics.«Zt» «t» «c» «i» «j»)|) ≤ (10000000 : ℝ)))))) ∧
  (Numerics.psd Numerics.«LM» fun «a» «b» : ℕ => (Numerics.«hg» «a» «b»)) ∧
  True
section
noncomputable section
namespace Ne13
open QM Numerics Finset
set_option maxHeartbeats 1000000
local notation "⟪" x ", " y "⟫" => inner ℝ x y
theorem sos (H : Chan.Facts) (O : OrbL.Facts) (t) (u : ℕ → ℕ → Fock) (v : Fock) :
    0 ≤ S4 LM (fun a b c d => TZ t a b c d * ⟪u a b, u c d⟫) +
    2 * S2 LM (fun a b => (∑ c ∈ range 20, (∑ k ∈ range (rk t c), yy c k * fac t c (ix c (Lsh a) (Lsh b)) k) * ∑ m ∈ range (dm c), Cc c m (Lan a) (Lan b)) * ⟪v, u a b⟫) +
    (∑ c ∈ range 20, ∑ k ∈ range (rk t c), ∑ m ∈ range (dm c), yy c k^2) * ⟪v, v⟫ := by
  let x := fun c k m a b => fac t c (ix c (Lsh a) (Lsh b)) k * Cc c m (Lan a) (Lan b)
  rw [S4c (g := fun a b e d => ∑ c ∈ range 20, ∑ k ∈ range (rk t c), ∑ m ∈ range (dm c), x c k m a b * x c k m e d * ⟪u a b, u e d⟫)]
  swap
  --> ⊢ ∀ a < LM, ∀ b < LM, ∀ c < LM, ∀ d < LM, TZ t a b c d * ⟪u a b, u c d⟫ = ∑ c_1 ∈ range 20, ∑ k ∈ range (rk t c_1), ∑ m ∈ range (dm c_1), x c_1 k m a b * x c_1 k m c d * ⟪u a b, u c d⟫
  · intro a ha b hb e he d hd
    --> a : ℕ;  ha : a < LM;  b : ℕ;  hb : b < LM;  e : ℕ;  he : e < LM;  d : ℕ;  hd : d < LM
    --> ⊢ TZ t a b e d * ⟪u a b, u e d⟫ = ∑ c ∈ range 20, ∑ k ∈ range (rk t c), ∑ m ∈ range (dm c), x c k m a b * x c k m e d * ⟪u a b, u e d⟫
    simp only [← sum_mul _ _ ⟪u a b, u e d⟫]; refine congrArg (· * _) (sc fun c hc => ?_)
    --> c : ℕ;  hc : c < 20
    --> ⊢ Zp t c (Lsh a) (Lsh b) (Lsh e) (Lsh d) * FF (Lan a) (Lan b) (Lan e) (Lan d) c = ∑ i ∈ range (rk t c), ∑ i_1 ∈ range (dm c), x c i i_1 a b * x c i i_1 e d
    have A := fun a h => (O.2.2.1 a h).1
    --> A : ∀ a < LM, Lsh a < Lns
    rw [Zp, Zt, if_pos ⟨(H.1 c hc _ (A a ha) _ (A b hb)).1, (H.1 c hc _ (A e he) _ (A d hd)).1⟩, FF, sum_mul_sum]; simp only [x]; /-> ⊢ ∑ i ∈ range (rk t c), ∑ j ∈ range (dm c), fac t c (ix c (Lsh a) (Lsh b)) i * fac t c (ix c (Lsh e) (Lsh d)) i * (Cc c j (Lan a) (Lan b) * Cc c j (Lan e) (Lan d)) = ∑ x ∈ range (rk t c), ∑ x_1 ∈ range (dm c), fac t c (ix c (Lsh a) (Lsh b)) x * Cc c x_1 (Lan a) (Lan b) * (fac t c (ix c (Lsh e) (Lsh d)) x * Cc c x_1 (Lan e) (Lan d)) -/ sring
  --> ⊢ 0 ≤ ((S4 LM fun a b e d => ∑ c ∈ range 20, ∑ k ∈ range (rk t c), ∑ m ∈ range (dm c), x c k m a b * x c k m e d * ⟪u a b, u e d⟫) + …) + …
  simp only [sum_mul_sum]
  --> ⊢ 0 ≤ (… + 2 * S2 LM fun a b => (∑ x ∈ range 20, ∑ i ∈ range (rk t x), ∑ j ∈ range (dm x), yy x i * fac t x (ix x (Lsh a) (Lsh b)) i * Cc x j (Lan a) (Lan b)) * ⟪v, u a b⟫) + …
  simp only [sum_mul, S4sum, S2sum, mul_sum, ← sum_add_distrib]
  --> ⊢ 0 ≤ ∑ x_1 ∈ range 20, ∑ x_2 ∈ range (rk t x_1), ∑ x_3 ∈ range (dm x_1), (((S4 LM fun a b c d => x x_1 x_2 x_3 a b * x x_1 x_2 x_3 c d * ⟪u a b, u c d⟫) + 2 * S2 LM fun a b => yy x_1 x_2 * fac t x_1 (ix x_1 (Lsh a) (Lsh b)) x_2 * Cc x_1 x_3 (Lan a) (Lan b) * ⟪v, u a b⟫) + yy x_1 x_2 ^ 2 * ⟪v, v⟫)
  refine sum_nonneg fun c _ => sum_nonneg fun k _ => sum_nonneg fun m _ => ?_
  --> c : ℕ;  x✝² : c ∈ range 20;  k : ℕ;  x✝¹ : k ∈ range (rk t c);  m : ℕ;  x✝ : m ∈ range (dm c)
  --> ⊢ 0 ≤ ((S4 LM fun a b c_1 d => x c k m a b * x c k m c_1 d * ⟪u a b, u c_1 d⟫) + 2 * S2 LM fun a b => yy c k * fac t c (ix c (Lsh a) (Lsh b)) k * Cc c m (Lan a) (Lan b) * ⟪v, u a b⟫) + yy c k ^ 2 * ⟪v, v⟫
  refine (real_inner_self_nonneg (x := yy c k • v + ∑ a ∈ range LM, ∑ b ∈ range LM, x c k m a b • u a b)).trans_eq ?_
  --> ⊢ ⟪yy c k • v + ∑ a ∈ range LM, ∑ b ∈ range LM, x c k m a b • u a b, yy c k • v + ∑ a ∈ range LM, ∑ b ∈ range LM, x c k m a b • u a b⟫ = …
  rw [real_inner_add_add_self, show ∀ a b c : ℝ, a+b+c = c+b+a from fun _ _ _ => by ring]
  --> ⊢ ⟪…, …⟫ + 2 * ⟪yy c k • v, ∑ a ∈ range LM, ∑ b ∈ range LM, x c k m a b • u a b⟫ + ⟪yy c k • v, yy c k • v⟫ = …
  simp only [sum_inner, real_inner_smul_left]; simp only [inner_sum, real_inner_smul_right, S4, S2, mul_sum, x]
  refine congrArg₂ _ (congrArg₂ _ ?_ ?_) ?_ <;> sring
open Fock
def g1 (f : ℕ → Space → ℝ) (Ψ : Fock) (a c : ℕ) : ℝ := ∑ s ∈ range 2, ⟪destroy s (f a) Ψ, destroy s (f c) Ψ⟫
def g2 (f : ℕ → Space → ℝ) (Ψ : Fock) (a b c d : ℕ) : ℝ := ∑ s ∈ range 2, ∑ t ∈ range 2, ⟪destroy t (f b) (destroy s (f a) Ψ), destroy t (f d) (destroy s (f c) Ψ)⟫
def dl (a b : ℕ) : ℝ := if a = b then 1 else 0
theorem cross (H : Sos.Facts) (C : Chan.Facts) (O : OrbL.Facts) {a b c d} (ha : a < LM) (hb : b < LM) (hc : c < LM) (hd : d < LM) :
    |∑ t ∈ range 5, Ten (Zs t) (wa t a b) (wc t b c d) (wd t c d) (we t a b d) - Ten Wp a b c d| ≤ (5:ℕ) * (20000000 * (1/10^26)) := by
  have A := O.2.2.1
  --> A : ∀ a < LM, Lsh a < Lns ∧ Lan a < 36 ∧ ll (Lan a) = Lls (Lsh a)
  have e : Ten Wp a b c d = ∑ t ∈ range 5, ∑ k ∈ range 20, Zs t k (Lsh (wa t a b)) (Lsh (wc t b c d)) (Lsh (wd t c d)) (Lsh (we t a b d)) *
      ∑ j ∈ range 20, rc (ll (Lan a)) (ll (Lan b)) (ll (Lan c)) (ll (Lan d)) t k j * FF (Lan a) (Lan b) (Lan c) (Lan d) j := by
    simp only [Ten, Wp, sum_mul, mul_sum]; rw [sum_comm]; refine sc fun t _ => ?_
    --> t : ℕ;  x✝ : t < 5  ⊢ (long)
    rw [sum_comm]; simp only [A a ha, A b hb, A c hc, A d hd, wa, wc, wd, we, apply_ite Lsh, mul_assoc]
  rw [e, ← sum_sub_distrib]; refine sab fun t ht => ?_
  --> t : ℕ;  ht : t < 5
  --> ⊢ |… - ∑ k ∈ range 20, Zs t k (Lsh (wa t a b)) (Lsh (wc t b c d)) (Lsh (wd t c d)) (Lsh (we t a b d)) * ∑ j ∈ range 20, rc (ll (Lan a)) (ll (Lan b)) (ll (Lan c)) (ll (Lan d)) t k j * FF (Lan a) (Lan b) (Lan c) (Lan d) j| ≤ 20000000 * (1 / 10 ^ 26)
  have := H.1 _ (A a ha).2.1 _ (A b hb).2.1 _ (A c hc).2.1 _ (A d hd).2.1 t ht
  --> this : ∑ k ∈ range 20, |FP t (Lan a) (Lan b) (Lan c) (Lan d) k - ∑ c_1 ∈ range 20, rc (ll (Lan a)) (ll (Lan b)) (ll (Lan c)) (ll (Lan d)) t k c_1 * FF (Lan a) (Lan b) (Lan c) (Lan d) c_1| ≤ 1 / 10 ^ 26
  push_cast at this
  grw [← this, Ten, ← sum_sub_distrib, abs_sum_le_sum_abs, mul_sum]
  refine sl fun k hk => ?_
  --> k : ℕ;  hk : k < 20
  --> ⊢ |… * FF (Lan (wa t a b)) (Lan (wc t b c d)) (Lan (wd t c d)) (Lan (we t a b d)) k - Zs t k (Lsh (wa t a b)) (Lsh (wc t b c d)) (Lsh (wd t c d)) (Lsh (we t a b d)) * …| ≤ 20000000 * |FP t (Lan a) (Lan b) (Lan c) (Lan d) k - ∑ c_1 ∈ range 20, rc (ll (Lan a)) (ll (Lan b)) (ll (Lan c)) (ll (Lan d)) t k c_1 * FF (Lan a) (Lan b) (Lan c) (Lan d) c_1|
  rw [← mul_sub, abs_mul]
  --> ⊢ |…| * |… - …| ≤ …
  refine mul_le_mul ?_ (by simp only [FP, wa, wc, wd, we, apply_ite Lan, le_refl]) (abs_nonneg _) (by norm_num)
  --> ⊢ |Zs t k (Lsh (wa t a b)) (Lsh (wc t b c d)) (Lsh (wd t c d)) (Lsh (we t a b d))| ≤ 20000000
  have z (a b c d) (ha : a < LM) (hb : b < LM) (hc : c < LM) (hd : d < LM) : |Zs t k (Lsh a) (Lsh b) (Lsh c) (Lsh d)| ≤ 20000000 := by
    have z (t ht) := abs_le.1 (H.2.1 t ht k hk _ (C.1 k hk _ (A a ha).1 _ (A b hb).1).1 _ (C.1 k hk _ (A c hc).1 _ (A d hd).1).1)
    --> z : ∀ t < 3, -10000000 ≤ Zt t k (ix k (Lsh a) (Lsh b)) (ix k (Lsh c) (Lsh d)) ∧ Zt t k (ix k (Lsh a) (Lsh b)) (ix k (Lsh c) (Lsh d)) ≤ 10000000
    have := z 0 (by omega); have := z 1 (by omega); have := z 2 (by omega)
    --> this✝¹ : -10000000 ≤ Zt 0 k (ix k (Lsh a) (Lsh b)) (ix k (Lsh c) (Lsh d)) ∧ Zt 0 k (ix k (Lsh a) (Lsh b)) (ix k (Lsh c) (Lsh d)) ≤ 10000000
    --> this✝ : -10000000 ≤ Zt 1 k (ix k (Lsh a) (Lsh b)) (ix k (Lsh c) (Lsh d)) ∧ Zt 1 k (ix k (Lsh a) (Lsh b)) (ix k (Lsh c) (Lsh d)) ≤ 10000000
    --> this : -10000000 ≤ Zt 2 k (ix k (Lsh a) (Lsh b)) (ix k (Lsh c) (Lsh d)) ∧ Zt 2 k (ix k (Lsh a) (Lsh b)) (ix k (Lsh c) (Lsh d)) ≤ 10000000
    unfold Zs Zp; rw [abs_le]; split_ifs <;> constructor <;> linarith
  apply z <;> simp only [wa, wc, wd, we] <;> split_ifs <;> assumption
theorem atom (H : Sos.Facts) (C : Chan.Facts) (O : OrbL.Facts) (f : ℕ → Space → ℝ) (r : ∀ a, Rapid (f a))
    (o : ∀ a < LM, ∀ b < LM, ∫ x, f a x * f b x = dl a b) (Ψ : Fock) (n : ⟪Ψ, Ψ⟫ = 1) :
    -Eat ≤ S2 LM (fun a b => hf a b * g1 f Ψ a b) + S4 LM (fun a b c d => Ten Wp a b c d * g2 f Ψ a b c d) / 2 := by
  have ic' (s f) (u v : Fock) : ⟪u, create s f v⟫ = ⟪destroy s f u, v⟫ := by rw [real_inner_comm, inner_create, real_inner_comm]
  have dc (s t) {a b} (ha : a < LM) (hb : b < LM) (u) : destroy s (f a) (create t (f b) u) = (dl s t * dl a b) • u - create t (f b) (destroy s (f a) u) := by
    rw [destroy_create _ _ _ (r a) (r b), o a ha b hb]; /-> ⊢ (if s = t then dl a b else 0) • u - … = (dl s t * dl a b) • u - (create t (f b)) ((destroy s (f a)) u) -/ simp [dl.eq_1 s]
  have cc (s t) {a b} (ha : a < LM) (hb : b < LM) (u v) : ⟪create s (f a) u, create t (f b) v⟫ = dl s t * dl a b * ⟪u, v⟫ - ⟪destroy t (f b) u, destroy s (f a) v⟫ := by
    rw [inner_create, dc s t ha hb, inner_sub_right, real_inner_smul_right, ic']
  have d0 (a) : dl a a = 1 := if_pos rfl
  have d1 : dl 0 1 = 0 := rfl
  have d2 : dl 1 0 = 0 := rfl
  have ds (a b) : dl a b = dl b a := by simp [dl, eq_comm]
  have sy (a b c d) : g2 f Ψ b a d c = g2 f Ψ a b c d := by
    rw [g2, sum_comm]; refine sc fun s _ => sc fun t _ => ?_
    --> s : ℕ;  x✝¹ : s < 2;  t : ℕ;  x✝ : t < 2
    --> ⊢ ⟪(destroy s (f a)) ((destroy t (f b)) Ψ), (destroy s (f c)) ((destroy t (f d)) Ψ)⟫ = ⟪(destroy t (f b)) ((destroy s (f a)) Ψ), (destroy t (f d)) ((destroy s (f c)) Ψ)⟫
    rw [destroy_destroy s t (f := f a), destroy_destroy s t (f := f c), inner_neg_neg]
  have bd {a b c d} (ha : a < LM) (hb : b < LM) (hc : c < LM) (hd : d < LM) : |g2 f Ψ a b c d| ≤ 4 := by
    have l (s) {a} (ha : a < LM) {u : Fock} (h : ⟪u,u⟫ ≤ 1) : ⟪destroy s (f a) u, destroy s (f a) u⟫ ≤ 1 := by
      have := real_inner_self_nonneg.trans_eq (cc s s ha ha u u); simp only [d0] at this; /-> this : 0 ≤ 1 * 1 * ⟪u, u⟫ - ⟪(destroy s (f a)) u, (destroy s (f a)) u⟫ -/ linarith
    have k {u v : Fock} (a : ⟪u,u⟫ ≤ 1) (b : ⟪v,v⟫ ≤ 1) : |⟪u,v⟫| ≤ 1 :=
      abs_le_one_iff_mul_self_le_one.2 ((real_inner_mul_inner_self_le u v).trans (mul_le_one₀ a real_inner_self_nonneg b))
    exact (sab fun s _ => sab fun t _ => k (l t hb (l s ha n.le)) (l t hd (l s hc n.le))).trans (by norm_num)
  have p (t u) := sos C O t u 0
  --> p : ∀ (t : ℕ) (u : ℕ → ℕ → Fock), 0 ≤ ((S4 LM fun a b c d => TZ t a b c d * ⟪u a b, u c d⟫) + 2 * S2 LM fun a b => (∑ c ∈ range 20, (∑ k ∈ range (rk t c), yy c k * fac t c (ix c (Lsh a) (Lsh b)) k) * ∑ m ∈ range (dm c), Cc c m (Lan a) (Lan b)) * ⟪0, u a b⟫) + (∑ c ∈ range 20, ∑ k ∈ range (rk t c), ∑ m ∈ range (dm c), yy c k ^ 2) * ⟪0, 0⟫
  simp only [inner_zero_left, mul_zero, S2, sum_const_zero, add_zero] at p
  --> p : ∀ (t : ℕ) (u : ℕ → ℕ → Fock), 0 ≤ S4 LM fun a b c d => TZ t a b c d * ⟪u a b, u c d⟫
  let E := fun s t a b => create t (f b) (destroy s (f a) Ψ)
  let Q := fun s t a b => create s (f a) (create t (f b) Ψ)
  have G0 := sos C O 0 (fun a b => E 0 0 a b + E 1 1 a b) Ψ
  --> G0 : 0 ≤ ((S4 LM fun a b c d => TZ 0 a b c d * ⟪E 0 0 a b + E 1 1 a b, E 0 0 c d + E 1 1 c d⟫) + 2 * S2 LM fun a b => (∑ c ∈ range 20, (∑ k ∈ range (rk 0 c), yy c k * fac 0 c (ix c (Lsh a) (Lsh b)) k) * ∑ m ∈ range (dm c), Cc c m (Lan a) (Lan b)) * ⟪Ψ, E 0 0 a b + E 1 1 a b⟫) + (∑ c ∈ range 20, ∑ k ∈ range (rk 0 c), ∑ m ∈ range (dm c), yy c k ^ 2) * ⟪Ψ, Ψ⟫
  have G1 := add_nonneg (p 1 fun a b => E 0 0 a b - E 1 1 a b) (mul_nonneg zero_le_two (add_nonneg (p 1 (E 0 1)) (p 1 (E 1 0))))
  --> G1 : 0 ≤ (S4 LM fun a b c d => TZ 1 a b c d * ⟪E 0 0 a b - E 1 1 a b, E 0 0 c d - E 1 1 c d⟫) + 2 * ((S4 LM fun a b c d => TZ 1 a b c d * ⟪E 0 1 a b, E 0 1 c d⟫) + S4 LM fun a b c d => TZ 1 a b c d * ⟪E 1 0 a b, E 1 0 c d⟫)
  have G2 := add_nonneg (add_nonneg (p 2 (Q 0 0)) (p 2 (Q 0 1))) (add_nonneg (p 2 (Q 1 0)) (p 2 (Q 1 1)))
  --> G2 : 0 ≤ ((S4 LM fun a b c d => TZ 2 a b c d * ⟪Q 0 0 a b, Q 0 0 c d⟫) + S4 LM fun a b c d => TZ 2 a b c d * ⟪Q 0 1 a b, Q 0 1 c d⟫) + ((S4 LM fun a b c d => TZ 2 a b c d * ⟪Q 1 0 a b, Q 1 0 c d⟫) + S4 LM fun a b c d => TZ 2 a b c d * ⟪Q 1 1 a b, Q 1 1 c d⟫)
  have e0 (a b) : ⟪Ψ, E 0 0 a b + E 1 1 a b⟫ = g1 f Ψ a b := by
    rw [real_inner_comm]; /-> ⊢ ⟪E 0 0 a b + E 1 1 a b, Ψ⟫ = g1 f Ψ a b -/ simp [E, inner_add_left, inner_create, g1, sum_range_succ]
  simp only [e0, n, mul_one, ← Yv.eq_1] at G0
  --> G0 : 0 ≤ (… + 2 * S2 LM fun a b => (∑ x ∈ range 20, Yv x (ix x (Lsh a) (Lsh b)) * ∑ m ∈ range (dm x), Cc x m (Lan a) (Lan b)) * g1 f Ψ a b) + ∑ c ∈ range 20, …
  simp only [← S4add, ← S4mul] at G1 G2
  --> G1 : 0 ≤ S4 LM fun a b c d => … + 2 * (… + …);  G2 : 0 ≤ S4 LM fun a b c d => … + … + (… + …)
  have G := add_nonneg (add_nonneg G1 G2) G0
  rw [← add_assoc, ← add_assoc, ← S4add, ← S4add, S4c (g := fun a b c d =>
    (TZ 0 a b c d - TZ 1 a b c d) * g2 f Ψ a d b c + -2 * TZ 1 a b c d * g2 f Ψ a d c b + TZ 2 a b c d * g2 f Ψ a b c d +
    dl b d * ((TZ 0 a b c d + 3 * TZ 1 a b c d - 2 * TZ 2 a b c d) * g1 f Ψ a c) + dl a c * (-2 * TZ 2 a b c d * g1 f Ψ b d) +
    dl b c * (TZ 2 a b c d * g1 f Ψ a d) + dl a d * (TZ 2 a b c d * g1 f Ψ b c) + dl b d * (dl a c * (4 * TZ 2 a b c d)) + dl a d * (dl b c * (-2 * TZ 2 a b c d)))] at G
  swap
  · intro a ha b hb c hc d hd
    --> a : ℕ;  ha : a < LM;  b : ℕ;  hb : b < LM;  c : ℕ;  hc : c < LM;  d : ℕ;  hd : d < LM  ⊢ (long)
    have q (s t) : ⟪Q s t a b, Q s t c d⟫ = dl a c * (dl b d - ⟪destroy t (f b) Ψ, destroy t (f d) Ψ⟫) - dl b d * ⟪destroy s (f a) Ψ, destroy s (f c) Ψ⟫
        - dl s t^2 * (dl a d * dl b c) + dl s t * (dl b c * ⟪destroy s (f a) Ψ, destroy t (f d) Ψ⟫ + dl a d * ⟪destroy t (f b) Ψ, destroy s (f c) Ψ⟫)
        + ⟪destroy t (f b) (destroy s (f a) Ψ), destroy t (f d) (destroy s (f c) Ψ)⟫ := by
      simp only [Q]; rw [real_inner_comm, cc s s hc ha, dc s t ha hd, dc s t hc hb]
      --> ⊢ dl s s * dl c a * ⟪(create t (f d)) Ψ, (create t (f b)) Ψ⟫ - ⟪(dl s t * dl a d) • Ψ - (create t (f d)) ((destroy s (f a)) Ψ), (dl s t * dl c b) • Ψ - (create t (f b)) ((destroy s (f c)) Ψ)⟫ = …
      simp only [inner_sub_left, inner_sub_right, real_inner_smul_left, real_inner_smul_right, cc t t hd hb]
      simp only [ic', inner_create, n, d0, ds c, ds d b]; ring
    simp only [q, E, inner_add_left, inner_add_right, inner_sub_left, inner_sub_right, cc _ _ hb hd, g1, g2, sum_range_succ, sum_range_zero, d0, d1, d2, destroy_destroy (f := f c) (g := f b), inner_neg_right]
    ring
  simp only [S4add] at G
  have X := S4l (n := LM) (f := fun a b c d => ∑ t ∈ range 5, Ten (Zs t) (wa t a b) (wc t b c d) (wd t c d) (we t a b d) * g2 f Ψ a b c d)
    (g := fun a b c d => Ten Wp a b c d * g2 f Ψ a b c d + 4/10^18) fun a ha b hb c hc d hd => by
      --> a : ℕ;  ha : a < LM;  b : ℕ;  hb : b < LM;  c : ℕ;  hc : c < LM;  d : ℕ;  hd : d < LM
      --> ⊢ ∑ t ∈ range 5, Ten (Zs t) (wa t a b) (wc t b c d) (wd t c d) (we t a b d) * g2 f Ψ a b c d ≤ Ten Wp a b c d * g2 f Ψ a b c d + 4 / 10 ^ 18
      have := mul_le_mul (cross H C O ha hb hc hd) (bd ha hb hc hd) (abs_nonneg _) (by positivity)
      --> this : |∑ t ∈ range 5, Ten (Zs t) (wa t a b) (wc t b c d) (wd t c d) (we t a b d) - Ten Wp a b c d| * |g2 f Ψ a b c d| ≤ ↑5 * (20000000 * (1 / 10 ^ 26)) * 4
      rw [← abs_mul] at this; have := (abs_le.1 this).2
      --> this✝ : |(∑ t ∈ range 5, Ten (Zs t) (wa t a b) (wc t b c d) (wd t c d) (we t a b d) - Ten Wp a b c d) * g2 f Ψ a b c d| ≤ ↑5 * (20000000 * (1 / 10 ^ 26)) * 4
      --> this : (… - Ten Wp a b c d) * g2 f Ψ a b c d ≤ ↑5 * (20000000 * (1 / 10 ^ 26)) * 4
      rw [← sum_mul]; push_cast at this; /-> this : … ≤ 5 * (20000000 * (1 / 10 ^ 26)) * 4  ⊢ (∑ i ∈ range 5, Ten (Zs i) (wa i a b) (wc i b c d) (wd i c d) (we i a b d)) * g2 f Ψ a b c d ≤ … -/ linarith
  --> X : (S4 LM fun a b c d => ∑ t ∈ range 5, Ten (Zs t) (wa t a b) (wc t b c d) (wd t c d) (we t a b d) * g2 f Ψ a b c d) ≤ S4 LM fun a b c d => Ten Wp a b c d * g2 f Ψ a b c d + 4 / 10 ^ 18
  have er : S4 LM (fun _ _ _ _ => 4/10^18) ≤ 0.000001 := by
    have : (LM:ℝ) ≤ 300 := by exact_mod_cast C.2.2.1.2
    simp only [S4, sum_const, card_range, nsmul_eq_mul]; have := pow_le_pow_left₀ (by positivity) this 4; /-> this : ↑LM ^ 4 ≤ 300 ^ 4  ⊢ ↑LM * (↑LM * (↑LM * (↑LM * (4 / 10 ^ 18)))) ≤ 1e-6 -/ linarith
  --> er : (S4 LM fun x x_1 x_2 x_3 => 4 / 10 ^ 18) ≤ 1e-6
  rw [S4add, S4sum] at X
  --> X : (∑ k ∈ range 5, S4 LM fun a b c d => Ten (Zs k) (wa k a b) (wc k b c d) (wd k c d) (we k a b d) * g2 f Ψ a b c d) ≤ (S4 LM fun a b c d => Ten Wp a b c d * g2 f Ψ a b c d) + S4 LM fun a b c d => 4 / 10 ^ 18
  have T (t a b c d) : Ten (Zs t) a b c d = if t < 2 then TZ 0 a b c d - TZ 1 a b c d else if t < 4 then -2 * TZ 1 a b c d else 2 * TZ 2 a b c d := by
    unfold Ten Zs TZ; split_ifs <;> simp only [mul_sum, ← sum_sub_distrib] <;> sring
  let F := fun t => S4 LM fun a b c d => Ten (Zs t) (wa t a b) (wc t b c d) (wd t c d) (we t a b d) * g2 f Ψ a b c d
  change ∑ t ∈ range 5, F t ≤ _ at X
  --> X : ∑ t ∈ range 5, F t ≤ (S4 LM fun a b c d => Ten Wp a b c d * g2 f Ψ a b c d) + S4 LM fun a b c d => 4 / 10 ^ 18
  simp only [sum_range_succ, sum_range_zero] at X
  --> X : 0 + F 0 + F 1 + F 2 + F 3 + F 4 ≤ …
  have f0 : F 0 = S4 LM fun a b c d => (TZ 0 a b c d - TZ 1 a b c d) * g2 f Ψ a d b c := by simp only [F]; rw [s23, s34]; /-> ⊢ (S4 LM fun a b c d => Ten (Zs 0) (wa 0 a d) (wc 0 d b c) (wd 0 b c) (we 0 a d c) * g2 f Ψ a d b c) = … -/ simp [T, wa, wc, wd, we]
  have f1 : F 1 = F 0 := by simp only [F]; rw [s12, s34]; refine S4c fun a _ b _ c _ d _ => ?_; rw [sy a b]; /-> a : ℕ;  x✝³ : a < LM;  b : ℕ;  x✝² : b < LM;  c : ℕ;  x✝¹ : c < LM;  d : ℕ;  x✝ : d < LM  ⊢ Ten (Zs 1) (wa 1 b a) (wc 1 a d c) (wd 1 d c) (we 1 b a c) * g2 f Ψ a b c d = Ten (Zs 0) (wa 0 a b) (wc 0 b c d) (wd 0 c d) (we 0 a b d) * g2 f Ψ a b c d -/ simp [T, wa, wc, wd, we]
  have f2 : F 2 = S4 LM fun a b c d => -2 * TZ 1 a b c d * g2 f Ψ a d c b := by simp only [F]; rw [s23, s34, s23]; /-> ⊢ (S4 LM fun a b c d => Ten (Zs 2) (wa 2 a d) (wc 2 d c b) (wd 2 c b) (we 2 a d b) * g2 f Ψ a d c b) = … -/ simp [T, wa, wc, wd, we]
  have f3 : F 3 = F 2 := by simp only [F]; rw [s12, s34]; refine S4c fun a _ b _ c _ d _ => ?_; rw [sy a b]; /-> a : ℕ;  x✝³ : a < LM;  b : ℕ;  x✝² : b < LM;  c : ℕ;  x✝¹ : c < LM;  d : ℕ;  x✝ : d < LM  ⊢ Ten (Zs 3) (wa 3 b a) (wc 3 a d c) (wd 3 d c) (we 3 b a c) * g2 f Ψ a b c d = Ten (Zs 2) (wa 2 a b) (wc 2 b c d) (wd 2 c d) (we 2 a b d) * g2 f Ψ a b c d -/ simp [T, wa, wc, wd, we]
  have f4 : F 4 = 2 * S4 LM fun a b c d => TZ 2 a b c d * g2 f Ψ a b c d := by rw [← S4mul]; /-> ⊢ F 4 = S4 LM fun a b c d => 2 * (TZ 2 a b c d * g2 f Ψ a b c d) -/ simp [F, T, wa, wc, wd, we, mul_assoc]
  have D (a) (ha : a ∈ range LM) (f : ℕ → ℝ) : ∑ b ∈ range LM, dl a b * f b = f a := by simp only [dl, ite_mul, one_mul, zero_mul, sum_ite_eq, ha, if_true]
  have D' (a) (ha : a ∈ range LM) (f : ℕ → ℕ → ℝ) : ∑ b ∈ range LM, ∑ c ∈ range LM, dl a b * f b c = ∑ c ∈ range LM, f a c := by simp only [← mul_sum, D a ha]
  have k1 (f : ℕ → ℕ → ℕ → ℕ → ℝ) : S4 LM (fun a b c d => dl b d * f a b c d) = S2 LM fun a c => ∑ b ∈ range LM, f a b c b := by
    rw [s23]; /-> ⊢ (S4 LM fun a b c d => dl c d * f a c b d) = S2 LM fun a c => ∑ b ∈ range LM, f a b c b -/ exact sc fun _ _ => sc fun _ _ => sum_congr rfl fun b hb => D b hb _
  have k2 (f : ℕ → ℕ → ℕ → ℕ → ℝ) : S4 LM (fun a b c d => dl a c * f a b c d) = S2 LM fun a c => ∑ b ∈ range LM, f b a b c := by rw [s12, s34, k1]
  have k3 (f : ℕ → ℕ → ℕ → ℕ → ℝ) : S4 LM (fun a b c d => dl b c * f a b c d) = S2 LM fun a c => ∑ b ∈ range LM, f a b b c := by rw [s34, k1]
  have k4 (f : ℕ → ℕ → ℕ → ℕ → ℝ) : S4 LM (fun a b c d => dl a d * f a b c d) = S2 LM fun a c => ∑ b ∈ range LM, f b a c b := by rw [s12, k1]
  have k5 (f : ℕ → ℕ → ℕ → ℕ → ℝ) : S4 LM (fun a b c d => dl a d * (dl b c * f a b c d)) = S2 LM fun a b => f a b b a :=
    sum_congr rfl fun a ha => sum_congr rfl fun b hb => by simp only [D a ha, D b hb]
  have k6 (f : ℕ → ℕ → ℕ → ℕ → ℝ) : S4 LM (fun a b c d => dl b d * (dl a c * f a b c d)) = S2 LM fun a b => f a b a b :=
    sum_congr rfl fun a ha => sum_congr rfl fun b hb => by simp only [D a ha, D b hb]
  rw [k5, k6, k1, k2, k3, k4, ← f0, ← f2] at G
  have ho := add_nonneg (sum_inner_nonneg H.2.2.1 fun a => create 0 (f a) Ψ) (sum_inner_nonneg H.2.2.1 fun a => create 1 (f a) Ψ)
  --> ho : 0 ≤ ∑ i ∈ range LM, ∑ j ∈ range LM, hg i j * ⟪(create 0 (f i)) Ψ, (create 0 (f j)) Ψ⟫ + ∑ i ∈ range LM, ∑ j ∈ range LM, hg i j * ⟪(create 1 (f i)) Ψ, (create 1 (f j)) Ψ⟫
  simp only [← sum_add_distrib] at ho
  --> ho : 0 ≤ ∑ x ∈ range LM, ∑ x_1 ∈ range LM, (hg x x_1 * ⟪(create 0 (f x)) Ψ, (create 0 (f x_1)) Ψ⟫ + hg x x_1 * ⟪(create 1 (f x)) Ψ, (create 1 (f x_1)) Ψ⟫)
  rw [sc (g := fun a => 2 * hg a a - ∑ b ∈ range LM, hg a b * g1 f Ψ a b), sum_sub_distrib, ← mul_sum] at ho
  swap
  --> ⊢ ∀ i < LM, ∑ x ∈ range LM, (hg i x * ⟪(create 0 (f i)) Ψ, (create 0 (f x)) Ψ⟫ + hg i x * ⟪(create 1 (f i)) Ψ, (create 1 (f x)) Ψ⟫) = 2 * hg i i - ∑ b ∈ range LM, hg i b * g1 f Ψ i b
  · intro a ha
    --> a : ℕ;  ha : a < LM
    --> ⊢ ∑ x ∈ range LM, (hg a x * ⟪(create 0 (f a)) Ψ, (create 0 (f x)) Ψ⟫ + hg a x * ⟪(create 1 (f a)) Ψ, (create 1 (f x)) Ψ⟫) = 2 * hg a a - ∑ b ∈ range LM, hg a b * g1 f Ψ a b
    rw [← D a (mem_range.2 ha) (fun b => 2 * hg a b), ← sum_sub_distrib]; refine sc fun b hb => ?_
    --> b : ℕ;  hb : b < LM
    --> ⊢ hg a b * ⟪(create 0 (f a)) Ψ, (create 0 (f b)) Ψ⟫ + hg a b * ⟪(create 1 (f a)) Ψ, (create 1 (f b)) Ψ⟫ = dl a b * (2 * hg a b) - hg a b * g1 f Ψ a b
    simp only [cc _ _ ha hb, d0, n, g1, sum_range_succ, sum_range_zero, real_inner_comm (destroy _ (f a) Ψ) (destroy _ (f b) Ψ)]; /-> ⊢ hg a b * (1 * dl a b * 1 - ⟪(destroy 0 (f a)) Ψ, (destroy 0 (f b)) Ψ⟫) + hg a b * (1 * dl a b * 1 - ⟪(destroy 1 (f a)) Ψ, (destroy 1 (f b)) Ψ⟫) = dl a b * (2 * hg a b) - hg a b * (0 + ⟪(destroy 0 (f a)) Ψ, (destroy 0 (f b)) Ψ⟫ + ⟪(destroy 1 (f a)) Ψ, (destroy 1 (f b)) Ψ⟫) -/ ring
  --> ho : 0 ≤ 2 * ∑ i ∈ range LM, hg i i - ∑ x ∈ range LM, ∑ b ∈ range LM, hg x b * g1 f Ψ x b
  rw [Eat]
  --> ⊢ -(∑ c ∈ range 20, ∑ k ∈ range (rk 0 c), ∑ m ∈ range (dm c), yy c k ^ 2 + ∑ a ∈ range LM, ∑ b ∈ range LM, (4 * TZ 2 a b a b - 2 * TZ 2 a b b a) + 2 * ∑ a ∈ range LM, hg a a + 1e-6) ≤ …
  generalize ∑ a ∈ range LM, hg a a = z at *
  --> z : ℝ;  ho : 0 ≤ 2 * z - ∑ x ∈ range LM, ∑ b ∈ range LM, hg x b * g1 f Ψ x b
  --> ⊢ -(… + 2 * z + 1e-6) ≤ …
  simp only [S2, ← sum_mul] at G
  simp only [hg, he] at ho
  --> ho : 0 ≤ 2 * z - ∑ x ∈ range LM, ∑ b ∈ range LM, (2 * ∑ c ∈ range 20, Yv c (ix c (Lsh x) (Lsh b)) * ∑ m ∈ range (dm c), Cc c m (Lan x) (Lan b) + ∑ b_1 ∈ range LM, (TZ 0 x b_1 b b_1 + 3 * TZ 1 x b_1 b b_1 - 2 * TZ 2 x b_1 b b_1 - 2 * TZ 2 b_1 x b_1 b + TZ 2 x b_1 b_1 b + TZ 2 b_1 x b b_1) - hf x b) * g1 f Ψ x b
  simp only [S2, sum_add_distrib, sum_sub_distrib, ← mul_sum, add_mul, sub_mul, mul_assoc (2:ℝ), mul_assoc (-2:ℝ), mul_assoc (3:ℝ)] at G ho ⊢
  --> ⊢ -(… + (4 * ∑ i ∈ range LM, ∑ i_1 ∈ range LM, TZ 2 i i_1 i i_1 - 2 * ∑ i ∈ range LM, ∑ i_1 ∈ range LM, TZ 2 i i_1 i_1 i) + 2 * z + 1e-6) ≤ ∑ x ∈ range LM, ∑ x_1 ∈ range LM, hf x x_1 * g1 f Ψ x x_1 + …
  linarith
end Ne13
end
end

-- Module Baz
def Baz.Facts : Prop :=
  (∀ «n» : ℕ, «n» < (11 : ℕ) → (∀ «c» : ℕ, «c» < (20 : ℕ) → (∀ «k» : ℕ, «k» < (20 : ℕ) → (∀ «a» : ℕ, «a» < (6 : ℕ) → (∀ «b» : ℕ, «b» < (6 : ℕ) → (∀ «e» : ℕ, «e» < (6 : ℕ) → (∀ «d» : ℕ, «d» < (6 : ℕ) → (((Numerics.«okc» «c» «a» «b») ≠ (1 : ℕ)) ∨ (((Numerics.«okc» «k» «e» «d») … (the rest restates the numerics in Lean)
section
noncomputable section
namespace Ne13
open QM Numerics Finset
set_option maxHeartbeats 1000000
theorem inv_c (H : Baz.Facts) {c} (hc : c < 20) (z : ℕ → ℝ) : ∃ y : ℕ → ℝ, quad (nc c) (Wq c) z ≤ 2 * ∑ i ∈ range (nc c), y i * z i - quad (nc c) (U0 c) y := by
  have k (y z : ℕ → ℝ) (h : ∀ i < nc c, ∑ j ∈ range (nc c), U0 c i j * y j = z i) :
      quad (nc c) (U0 c) y = ∑ i ∈ range (nc c), y i * z i ∧ 0.000000000001 * ∑ i ∈ range (nc c), y i^2 ≤ quad (nc c) (U0 c) y - quad (nc c) (Wq c) z := by
    refine ⟨(qrow ..).trans (sc fun i hi => by rw [h i hi]), (qdiag (H.2.2.1 c hc) y).trans_eq ?_⟩
    --> ⊢ quad (nc c) (fun i j => U0 c i j - ∑ i_1 ∈ range (nc c), Ut c i i_1 * WU c j i_1) y = …
    rw [quad_sub, sub_right_inj]
    --> ⊢ quad (nc c) (fun i j => ∑ i_1 ∈ range (nc c), Ut c i i_1 * WU c j i_1) y = quad (nc c) (Wq c) z
    trans quad (nc c) (Wq c) fun i => ∑ a ∈ range (nc c), y a * U0 c i a
    --> ⊢ … = quad (nc c) (Wq c) fun i => ∑ a ∈ range (nc c), y a * U0 c i a
    · rw [quad_conj]; refine sc fun a ha => sc fun b hb => congrArg (y a * · * y b) (sc fun i hi => ?_)
      --> a : ℕ;  ha : a < nc c;  b : ℕ;  hb : b < nc c;  i : ℕ;  hi : i < nc c
      --> ⊢ Ut c a i * WU c b i = ∑ j ∈ range (nc c), U0 c i a * Wq c i j * U0 c j b
      rw [WU, if_pos ⟨hi, hb⟩, mul_sum]; refine sc fun j hj => ?_
      --> j : ℕ;  hj : j < nc c  ⊢ Ut c a i * (Wt c i j * Ut c b j) = U0 c i a * Wq c i j * U0 c j b
      simp only [Ut, Wt, ha, hb, hi, hj, and_self, if_true, mul_assoc]
    --> ⊢ (quad (nc c) (Wq c) fun i => ∑ a ∈ range (nc c), y a * U0 c i a) = quad (nc c) (Wq c) z
    · refine sc fun i hi => sc fun j hj => ?_
      --> i : ℕ;  hi : i < nc c;  j : ℕ;  hj : j < nc c
      --> ⊢ (fun i => ∑ a ∈ range (nc c), y a * U0 c i a) i * Wq c i j * (fun i => ∑ a ∈ range (nc c), y a * U0 c i a) j = z i * Wq c i j * z j
      simp only [mul_comm (y _), h i hi, h j hj]
  obtain ⟨y, hy⟩ := solv (nc c) (U0 c) (fun x h => by
    --> x : ℕ → ℝ;  h : ∀ i < nc c, ∑ j ∈ range (nc c), U0 c i j * x j = 0  ⊢ ∑ i ∈ range (nc c), x i ^ 2 ≤ 0
    obtain ⟨a, b⟩ := k x _ h
    --> a : quad (nc c) (U0 c) x = ∑ i ∈ range (nc c), x i * 0
    --> b : 1e-12 * ∑ i ∈ range (nc c), x i ^ 2 ≤ quad (nc c) (U0 c) x - quad (nc c) (Wq c) fun i => 0
    rw [a] at b; simp only [quad, mul_zero, sum_const_zero] at b; linarith) z
  --> y : ℕ → ℝ;  hy : ∀ i < nc c, ∑ j ∈ range (nc c), U0 c i j * y j = z i
  obtain ⟨a, b⟩ := k y z hy
  --> a : quad (nc c) (U0 c) y = ∑ i ∈ range (nc c), y i * z i
  --> b : 1e-12 * ∑ i ∈ range (nc c), y i ^ 2 ≤ quad (nc c) (U0 c) y - quad (nc c) (Wq c) z
  have : 0 ≤ ∑ i ∈ range (nc c), y i^2 := by positivity
  exact ⟨y, by linarith⟩
theorem baz {X : Type*} [MeasurableSpace X] {μ : Measure X} (H : Baz.Facts) (C : Chan.Facts) (O : OrbL.Facts)
    (e : ℕ → ℕ → X → ℝ) (k w u : X → ℝ) (x : ℕ → ℕ → ℝ) (T : ℝ) (hT : Has μ (fun p => w p * u p^2) T)
    (hx : ∀ a b, Has μ (fun p => e a b p * u p) (x a b))
    (hg : ∀ a < LM, ∀ b < LM, ∀ c < LM, ∀ d < LM, Has μ (fun p => e a b p * e c d p * k p) (Lg a c b d))
    (hw : ∀ᵐ p ∂μ, 0 ≤ w p ∧ ((∀ a b, e a b p = 0) ∨ 1 ≤ k p * w p)) :
    S4 LM (fun a b c d => Ten Wp a b c d * (x a b * x c d)) ≤ T := by
  let z := fun c m i => cpl c m (P1 c i) (P2 c i) x
  have e1 : S4 LM (fun a b c d => Ten Wp a b c d * (x a b * x c d)) = ∑ c ∈ range 20, ∑ m ∈ range (dm c), quad (nc c) (Wq c) (z c m) := by
    simp only [Ten, FF, mul_sum, sum_mul, S4sum]; refine sc fun c hc => sc fun m _ => ?_
    --> c : ℕ;  hc : c < 20;  m : ℕ;  x✝ : m < dm c
    --> ⊢ (S4 LM fun a b c_1 d => Wp c (Lsh a) (Lsh b) (Lsh c_1) (Lsh d) * (Cc c m (Lan a) (Lan b) * Cc c m (Lan c_1) (Lan d)) * (x a b * x c_1 d)) = quad (nc c) (Wq c) (z c m)
    have := chan C O hc m (fun p q => S2 LM fun a b => Wp c p q (Lsh a) (Lsh b) * (Cc c m (Lan a) (Lan b) * x a b)) x
    --> this : (S2 LM fun a b => (S2 LM fun a_1 b_1 => Wp c (Lsh a) (Lsh b) (Lsh a_1) (Lsh b_1) * (Cc c m (Lan a_1) (Lan b_1) * x a_1 b_1)) * (Cc c m (Lan a) (Lan b) * x a b)) = ∑ i ∈ range (nc c), (S2 LM fun a b => Wp c (P1 c i) (P2 c i) (Lsh a) (Lsh b) * (Cc c m (Lan a) (Lan b) * x a b)) * cpl c m (P1 c i) (P2 c i) x
    refine Eq.trans ?_ (this.trans ?_)
    --> ⊢ … = S2 LM fun a b => (S2 LM fun a_1 b_1 => Wp c (Lsh a) (Lsh b) (Lsh a_1) (Lsh b_1) * (Cc c m (Lan a_1) (Lan b_1) * x a_1 b_1)) * (Cc c m (Lan a) (Lan b) * x a b)
    · simp only [S2, S4, sum_mul]; /-> ⊢ ∑ x_1 ∈ range LM, ∑ x_2 ∈ range LM, ∑ x_3 ∈ range LM, ∑ x_4 ∈ range LM, Wp c (Lsh x_1) (Lsh x_2) (Lsh x_3) (Lsh x_4) * (Cc c m (Lan x_1) (Lan x_2) * Cc c m (Lan x_3) (Lan x_4)) * (x x_1 x_2 * x x_3 x_4) = ∑ x_1 ∈ range LM, ∑ x_2 ∈ range LM, ∑ x_3 ∈ range LM, ∑ i ∈ range LM, Wp c (Lsh x_1) (Lsh x_2) (Lsh x_3) (Lsh i) * (Cc c m (Lan x_3) (Lan i) * x x_3 i) * (Cc c m (Lan x_1) (Lan x_2) * x x_1 x_2) -/ sring
    --> ⊢ ∑ i ∈ range (nc c), (S2 LM fun a b => Wp c (P1 c i) (P2 c i) (Lsh a) (Lsh b) * (Cc c m (Lan a) (Lan b) * x a b)) * cpl c m (P1 c i) (P2 c i) x = quad (nc c) (Wq c) (z c m)
    · rw [qrow]; refine sc fun i _ => ?_
      --> i : ℕ;  x✝ : i < nc c  ⊢ … = z c m i * ∑ j ∈ range (nc c), Wq c i j * z c m j
      rw [chan C O hc m (Wp c _ _), mul_comm]; /-> ⊢ cpl c m (P1 c i) (P2 c i) x * ∑ i_1 ∈ range (nc c), Wp c (P1 c i) (P2 c i) (P1 c i_1) (P2 c i_1) * cpl c m (P1 c i_1) (P2 c i_1) x = … -/ rfl
  choose! y hy using fun c (hc : c < 20) m => inv_c H hc (z c m)
  --> y : ℕ → ℕ → ℕ → ℝ
  --> hy : ∀ c < 20, ∀ (m : ℕ), quad (nc c) (Wq c) (z c m) ≤ 2 * ∑ i ∈ range (nc c), y c m i * z c m i - quad (nc c) (U0 c) (y c m)
  rw [e1]; refine (sl fun c hc => sl fun m _ => hy c hc m).trans ?_
  --> ⊢ ∑ i ∈ range 20, ∑ i_1 ∈ range (dm i), (2 * ∑ i_2 ∈ range (nc i), y i i_1 i_2 * z i i_1 i_2 - quad (nc i) (U0 i) (y i i_1)) ≤ T
  let I := (range 20).sigma fun c => range (dm c) ×ˢ range (nc c)
  let K := fun (t : Σ _ : ℕ, ℕ × ℕ) => cpl t.1 t.2.1 (P1 t.1 t.2.2) (P2 t.1 t.2.2)
  let v := fun (t : Σ _ : ℕ, ℕ × ℕ) => y t.1 t.2.1 t.2.2
  let B := fun (t : Σ _ : ℕ, ℕ × ℕ) (s : Σ _ : ℕ, ℕ × ℕ) => if t.1 = s.1 ∧ t.2.1 = s.2.1 then U0 t.1 t.2.2 s.2.2 - (if t.2.2 = s.2.2 then 0.0000000001 else 0) else 0
  have hK (t) (ht : t ∈ I) (f : ℕ → ℕ → X → ℝ) (g : X → ℝ) (x : ℕ → ℕ → ℝ) (h : ∀ a < LM, ∀ b < LM, Has μ (fun p => f a b p * g p) (x a b)) :
      Has μ (fun p => K t (fun a b => f a b p) * g p) (K t x) := by
    simp [I] at ht
    --> ht : t.fst < 20 ∧ t.snd.1 < dm t.fst ∧ t.snd.2 < nc t.fst
    have A := C.2.1 _ ht.1 _ ht.2.2
    --> A : P1 t.fst t.snd.2 < Lns ∧ P2 t.fst t.snd.2 < Lns ∧ ix t.fst (P1 t.fst t.snd.2) (P2 t.fst t.snd.2) = t.snd.2 ∧ okc t.fst (Lls (P1 t.fst t.snd.2)) (Lls (P2 t.fst t.snd.2)) = 1
    simp only [K, cpl, sum_mul, mul_assoc]
    exact Has.sum _ fun i hi => Has.sum _ fun j hj => (h _ (O.2.1 _ A.1 i hi).2.1 _ (O.2.1 _ A.2.1 j hj).2.1).mul _
  let G := fun t s => K t fun a b => K s fun c d => Lg a c b d
  have er (t) (ht : t ∈ I) (s) (hs : s ∈ I) : |G t s - B t s| ≤ (11:ℕ) * (1/10^27 * 10000000000) := by
    obtain ⟨c, m, i⟩ := t; obtain ⟨k, o, j⟩ := s
    --> hg : ∀ a < LM, ∀ b < LM, ∀ c < LM, ∀ d < LM, Has μ (fun p => e a b p * e c d p * k✝ p) (Lg a c b d)
    --> hw : ∀ᵐ (p : X) ∂μ, 0 ≤ w p ∧ ((∀ (a b : ℕ), e a b p = 0) ∨ 1 ≤ k✝ p * w p);  c m i : ℕ
    --> ht : ⟨c, (m, i)⟩ ∈ I;  k o j : ℕ;  hs : ⟨k, (o, j)⟩ ∈ I
    --> ⊢ |G ⟨c, (m, i)⟩ ⟨k, (o, j)⟩ - B ⟨c, (m, i)⟩ ⟨k, (o, j)⟩| ≤ ↑11 * (1 / 10 ^ 27 * 10000000000)
    simp [I] at ht hs
    --> ht : c < 20 ∧ m < dm c ∧ i < nc c;  hs : k < 20 ∧ o < dm k ∧ j < nc k
    obtain ⟨a1, a2, -, a3⟩ := C.2.1 _ ht.1 _ ht.2.2
    --> a1 : P1 c i < Lns;  a2 : P2 c i < Lns;  a3 : okc c (Lls (P1 c i)) (Lls (P2 c i)) = 1
    obtain ⟨b1, b2, -, b3⟩ := C.2.1 _ hs.1 _ hs.2.2
    --> b1 : P1 k j < Lns;  b2 : P2 k j < Lns;  b3 : okc k (Lls (P1 k j)) (Lls (P2 k j)) = 1
    have L := fun p hp => (O.2.1 p hp 0 (by omega)).1
    --> L : ∀ p < Lns, Lls p < 6
    have := sab fun n hn => (abs_mul _ _).trans_le (mul_le_mul (((H.1 n hn c ht.1 k hs.1 _ (L _ a1) _ (L _ a2) _ (L _ b1) _ (L _ b2)).resolve_left (not_not.2 a3)).resolve_left (not_not.2 b3) m ht.2.1 o hs.2.1) (H.2.1 _ a1 _ b1 _ a2 _ b2 n hn) (abs_nonneg _) (by positivity))
    --> this : |∑ i_1 ∈ range 11, (AA c m (Lls (P1 c i)) (Lls (P2 c i)) k o (Lls (P1 k j)) (Lls (P2 k j)) i_1 - if c = k ∧ m = o then Ar c (Lls (P1 c i)) (Lls (P2 c i)) (Lls (P1 k j)) (Lls (P2 k j)) i_1 else 0) * LRd (Lpid (P1 c i) (P1 k j)) (Lpid (P2 c i) (P2 k j)) i_1| ≤ ↑11 * (1 / 10 ^ 27 * 10000000000)
    refine le_trans (le_of_eq (congrArg _ ?_)) this
    --> ⊢ … = ∑ i_1 ∈ range 11, (AA c m (Lls (P1 c i)) (Lls (P2 c i)) k o (Lls (P1 k j)) (Lls (P2 k j)) i_1 - if c = k ∧ m = o then Ar c (Lls (P1 c i)) (Lls (P2 c i)) (Lls (P1 k j)) (Lls (P2 k j)) i_1 else 0) * LRd (Lpid (P1 c i) (P1 k j)) (Lpid (P2 c i) (P2 k j)) i_1
    simp only [sub_mul, sum_sub_distrib]; refine congrArg₂ _ ?_ ?_
    --> ⊢ G ⟨c, (m, i)⟩ ⟨k, (o, j)⟩ = ∑ x ∈ range 11, AA c m (Lls (P1 c i)) (Lls (P2 c i)) k o (Lls (P1 k j)) (Lls (P2 k j)) x * LRd (Lpid (P1 c i) (P1 k j)) (Lpid (P2 c i) (P2 k j)) x
    · have z (x y : ℝ) : (if x = 0 then 0 else x*y) = x*y := by split_ifs <;> simp [*]
      simp only [AA, Nat.cast_zero, z, G, K, cpl, Lg]
      simp only [mul_sum, sum_mul, sum_comm (s := range 11) (t := range (2*_+1))]
      refine sc fun i hi => sc fun j hj => sc fun u hu => sc fun v hv => ?_
      --> hT : Has μ (fun p => w p * u✝ p ^ 2) T;  hx : ∀ (a b : ℕ), Has μ (fun p => e a b p * u✝ p) (x a b)
      --> ht : c < 20 ∧ m < dm c ∧ i✝ < nc c;  hs : k < 20 ∧ o < dm k ∧ j✝ < nc k;  a1 : P1 c i✝ < Lns
      --> a2 : P2 c i✝ < Lns;  a3 : okc c (Lls (P1 c i✝)) (Lls (P2 c i✝)) = 1;  b1 : P1 k j✝ < Lns
      --> b2 : P2 k j✝ < Lns;  b3 : okc k (Lls (P1 k j✝)) (Lls (P2 k j✝)) = 1
      --> this : |∑ i ∈ range 11, (AA c m (Lls (P1 c i✝)) (Lls (P2 c i✝)) k o (Lls (P1 k j✝)) (Lls (P2 k j✝)) i - if c = k ∧ m = o then Ar c (Lls (P1 c i✝)) (Lls (P2 c i✝)) (Lls (P1 k j✝)) (Lls (P2 k j✝)) i else 0) * LRd (Lpid (P1 c i✝) (P1 k j✝)) (Lpid (P2 c i✝) (P2 k j✝)) i| ≤ ↑11 * (1 / 10 ^ 27 * 10000000000)
      --> hi : i < 2 * Lls (P1 c i✝) + 1;  hj : j < 2 * Lls (P2 c i✝) + 1;  u : ℕ
      --> hu : u < 2 * Lls (P1 k j✝) + 1;  v : ℕ;  hv : v < 2 * Lls (P2 k j✝) + 1  ⊢ (long)
      simp only [(O.2.1 _ a1 i hi).2.2, (O.2.1 _ a2 j hj).2.2, (O.2.1 _ b1 u hu).2.2, (O.2.1 _ b2 v hv).2.2, mul_assoc]
    --> ⊢ B ⟨c, (m, i)⟩ ⟨k, (o, j)⟩ = ∑ x ∈ range 11, (if c = k ∧ m = o then Ar c (Lls (P1 c i)) (Lls (P2 c i)) (Lls (P1 k j)) (Lls (P2 k j)) x else 0) * LRd (Lpid (P1 c i) (P1 k j)) (Lpid (P2 c i) (P2 k j)) x
    · by_cases h : c = k ∧ m = o
      --> h : c = k ∧ m = o
      · obtain ⟨rfl, rfl⟩ := h; simp [B, U0]
      --> h : ¬(c = k ∧ m = o)
      · simp only [B, if_neg h, zero_mul, sum_const_zero]
  let Φ := fun t p => K t fun a b => e a b p
  have h1 : Has μ (fun p => (∑ t ∈ I, v t * Φ t p) * u p) (∑ t ∈ I, v t * K t x) := by
    simp only [sum_mul, mul_assoc]; /-> ⊢ Has μ (fun p => ∑ x ∈ I, v x * (Φ x p * u p)) (∑ t ∈ I, v t * K t x) -/ exact Has.fs _ fun t ht => (hK t ht e u x fun a _ b _ => hx a b).mul _
  have h2 : Has μ (fun p => (∑ t ∈ I, v t * Φ t p)^2 * k p) (∑ t ∈ I, ∑ s ∈ I, v t * v s * G t s) :=
    (Has.fs I fun t ht => Has.fs I fun s hs => (hK t ht e (fun p => Φ s p * k p) _ fun a ha b hb => (hK s hs e (fun p => e a b p * k p) _ fun c hc d hd =>
      (hg a ha b hb c hc d hd).to (fun p => by ring) rfl).to (fun p => mul_left_comm ..) rfl).mul (v t * v s)).to (fun p => by rw [sq, sum_mul_sum]; simp only [sum_mul, Φ]; sring) rfl
  have m := ((h1.mul 2).sub h2).le hT (hw.mono fun p ⟨w0, h⟩ => by
    --> p : X;  x✝ : 0 ≤ w p ∧ ((∀ (a b : ℕ), e a b p = 0) ∨ 1 ≤ k p * w p);  w0 : 0 ≤ w p
    --> h : (∀ (a b : ℕ), e a b p = 0) ∨ 1 ≤ k p * w p
    --> ⊢ 2 * ((∑ t ∈ I, v t * Φ t p) * u p) - (∑ t ∈ I, v t * Φ t p) ^ 2 * k p ≤ w p * u p ^ 2
    rcases h with h | h
    --> h : ∀ (a b : ℕ), e a b p = 0
    · simp [Φ, K, cpl, h]; /-> ⊢ 0 ≤ w p * u p ^ 2 -/ positivity
    --> h : 1 ≤ k p * w p
    generalize ∑ t ∈ I, v t * Φ t p = F
    --> F : ℝ  ⊢ 2 * (F * u p) - F ^ 2 * k p ≤ w p * u p ^ 2
    have : 0 < w p := w0.lt_of_ne fun z => by rw [← z] at h; /-> e1 : … = ∑ c ∈ range 20, ∑ m ∈ range (dm c), quad (nc c) (Wq c) (z✝ c m);  hy : ∀ c < 20, ∀ (m : ℕ), quad (nc c) (Wq c) (z✝ c m) ≤ 2 * ∑ i ∈ range (nc c), y c m i * z✝ c m i - quad (nc c) (U0 c) (y c m);  h : 1 ≤ k p * 0;  z : 0 = w p  ⊢ False -/ linarith
    refine le_of_mul_le_mul_left ?_ this
    --> ⊢ w p * (2 * (F * u p) - F ^ 2 * k p) ≤ w p * (w p * u p ^ 2)
    nlinarith [sq_nonneg (F - w p * u p), mul_le_mul_of_nonneg_left h (sq_nonneg F)])
  --> m : 2 * ∑ t ∈ I, v t * K t x - ∑ t ∈ I, ∑ s ∈ I, v t * v s * G t s ≤ T
  have b : ∑ t ∈ I, ∑ s ∈ I, v t * v s * G t s ≤ ∑ t ∈ I, ∑ s ∈ I, (v t * v s * B t s + 1/10^16 * (v t^2 + v s^2)) :=
    sum_le_sum fun t ht => sum_le_sum fun s hs => by
      --> t : (_ : ℕ) × ℕ × ℕ;  ht : t ∈ I;  s : (_ : ℕ) × ℕ × ℕ;  hs : s ∈ I
      --> ⊢ v t * v s * G t s ≤ v t * v s * B t s + 1 / 10 ^ 16 * (v t ^ 2 + v s ^ 2)
      obtain ⟨a, b⟩ := abs_le.1 (er t ht s hs)
      --> a : -(↑11 * (1 / 10 ^ 27 * 10000000000)) ≤ G t s - B t s
      --> b : G t s - B t s ≤ ↑11 * (1 / 10 ^ 27 * 10000000000)
      push_cast at a b
      --> a : -(11 * (1 / 10 ^ 27 * 10000000000)) ≤ G t s - B t s
      --> b : G t s - B t s ≤ 11 * (1 / 10 ^ 27 * 10000000000)
      linarith [mul_le_mul_of_nonneg_left a (sq_nonneg (v t - v s)), mul_le_mul_of_nonneg_left b (sq_nonneg (v t + v s)), sq_nonneg (v t), sq_nonneg (v s)]
  have cd : (#I : ℝ) ≤ 100000 := by norm_cast; /-> ⊢ #I ≤ 100000 -/ simpa [I] using C.2.2.1.1
  have p0 : 0 ≤ ∑ t ∈ I, v t^2 := by positivity
  simp only [sum_add_distrib, ← mul_sum, sum_const, nsmul_eq_mul] at b
  --> b : ∑ t ∈ I, ∑ s ∈ I, v t * v s * G t s ≤ ∑ x ∈ I, ∑ x_1 ∈ I, v x * v x_1 * B x x_1 + 1 / 10 ^ 16 * (↑(#I) * ∑ x ∈ I, v x ^ 2 + ↑(#I) * ∑ x ∈ I, v x ^ 2)
  have f : ∑ t ∈ I, ∑ s ∈ I, v t * v s * B t s + 0.0000000001 * ∑ t ∈ I, v t^2 = ∑ c ∈ range 20, ∑ m ∈ range (dm c), quad (nc c) (U0 c) (y c m) := by
    rw [mul_sum, ← sum_add_distrib]; simp only [I, sum_sigma, sum_product, B, v]
    --> ⊢ ∑ x ∈ range 20, ∑ x_1 ∈ range (dm x), ∑ x_2 ∈ range (nc x), ((∑ x_3 ∈ range 20, ∑ x_4 ∈ range (dm x_3), ∑ x_5 ∈ range (nc x_3), y x x_1 x_2 * y x_3 x_4 x_5 * if x = x_3 ∧ x_1 = x_4 then U0 x x_2 x_5 - if x_2 = x_5 then 1e-10 else 0 else 0) + 1e-10 * y x x_1 x_2 ^ 2) = …
    refine sc fun c hc => sc fun m hm => sc fun i hi => ?_
    --> c : ℕ;  hc : c < 20;  m : ℕ;  hm : m < dm c;  i : ℕ;  hi : i < nc c
    --> ⊢ (∑ x ∈ range 20, ∑ x_1 ∈ range (dm x), ∑ x_2 ∈ range (nc x), y c m i * y x x_1 x_2 * if c = x ∧ m = x_1 then U0 c i x_2 - if i = x_2 then 1e-10 else 0 else 0) + 1e-10 * y c m i ^ 2 = ∑ j ∈ range (nc c), y c m i * U0 c i j * y c m j
    rw [s1 c hc (fun k _ h => by simp [h.symm]), s1 m hm (fun k _ h => by simp [h.symm])]
    --> ⊢ (∑ x ∈ range (nc c), y c m i * y c m x * if c = c ∧ m = m then U0 c i x - if i = x then 1e-10 else 0 else 0) + 1e-10 * y c m i ^ 2 = …
    simp only [and_self, if_true, mul_sub, sum_sub_distrib, mul_ite, mul_zero, sum_ite_eq, mem_range, hi, mul_right_comm _ (U0 ..)]; /-> ⊢ ∑ x ∈ range (nc c), y c m i * y c m x * U0 c i x - y c m i * y c m i * 1e-10 + 1e-10 * y c m i ^ 2 = ∑ x ∈ range (nc c), y c m i * y c m x * U0 c i x -/ ring
  have g : ∑ t ∈ I, v t * K t x = ∑ c ∈ range 20, ∑ m ∈ range (dm c), ∑ i ∈ range (nc c), y c m i * z c m i := by simp only [I, sum_sigma, sum_product]; /-> ⊢ ∑ x_1 ∈ range 20, ∑ x_2 ∈ range (dm x_1), ∑ y ∈ range (nc x_1), v ⟨x_1, (x_2, y)⟩ * K ⟨x_1, (x_2, y)⟩ x = … -/ rfl
  simp only [sum_sub_distrib, ← mul_sum]
  --> ⊢ 2 * ∑ i ∈ range 20, ∑ i_1 ∈ range (dm i), … - ∑ x ∈ range 20, ∑ x_1 ∈ range (dm x), quad (nc x) (U0 x) (y x x_1) ≤ T
  linarith [mul_le_mul_of_nonneg_right cd p0]
end Ne13
end
end

-- Module Lower
section
noncomputable section
namespace Ne13
open QM Numerics Finset
set_option maxHeartbeats 1000000
theorem wsum (N : Nuc.Facts) (x : Space) : ∑ a ∈ range 13, wb ‖x - Rn a‖ ≤ 1 := by
  simp only [wb, sum_boole]; norm_cast
  --> ⊢ #({x_1 ∈ range 13 | ‖x - Rn x_1‖ < rb}) ≤ 1
  refine card_le_one.2 fun a ha b hb => ?_
  --> a : ℕ;  ha : a ∈ {x_1 ∈ range 13 | ‖x - Rn x_1‖ < rb};  b : ℕ
  --> hb : b ∈ {x_1 ∈ range 13 | ‖x - Rn x_1‖ < rb}  ⊢ a = b
  simp at ha hb; by_contra n; /-> ha : a < 13 ∧ ‖x - Rn a‖ < rb;  hb : b < 13 ∧ ‖x - Rn b‖ < rb;  n : ¬a = b  ⊢ False -/ linarith [apart N ha.1 hb.1 n ha.2]
theorem wb0 (r) : 0 ≤ wb r := by unfold wb; /-> ⊢ 0 ≤ if r < rb then 1 else 0 -/ positivity
theorem wb1 (r) : wb r ≤ 1 := by unfold wb; /-> ⊢ (if r < rb then 1 else 0) ≤ 1 -/ split_ifs <;> simp
theorem wb_s {E : Type} [NormedAddCommGroup E] [NormedSpace ℝ E] [MeasurableSpace E] [BorelSpace E] {f : E → ℝ} (h : Measurable f) : Slow fun x => wb (f x) :=
  .of_bounded (wb_m.comp h) 1 fun x => by rw [abs_of_nonneg (wb0 _)]; /-> ⊢ wb (f x) ≤ 1 -/ exact wb1 _
def wA (c x y : Space) : ℝ := wb ‖x-c‖ * wb ‖y-c‖ * ws ‖x-y‖
theorem ws0 {x y : Space} (h : x ≠ y) : 0 ≤ ws ‖x-y‖ := sub_nonneg.2 (softCoulomb_le _ (norm_sub_pos_iff.2 h))
theorem wA_w (c) {n} (i j : Fin n) : Weight fun x : Config n => wA c (x i) (x j) :=
  Weight.slow_mul (by unfold ws; fun_prop) ((wb_s (by fun_prop)).mul (wb_s (by fun_prop)))
def Fa (c : Space) (ψ : Config 130 → ℝ) (x : Config 130) : ℝ :=
  ∑ i, 1/2 * (wb ‖x i-c‖ * gradSqOf i ψ x) + (∑ i, vb ‖x i-c‖ + ∑ i, ∑ j ∈ Iio i, wA c (x i) (x j)) * ψ x^2
theorem per_atom (T : Two.Facts) (O : OrbL.Facts) (H1 : One.Facts) (C : Chan.Facts) (S : Sos.Facts) (B : Baz.Facts) (G : Geo.Facts)
    (c : Space) {ψ : Config 130 → ℝ} (hψ : Test ψ) (P : Pauli 65 ψ) (n : ∫ x, ψ x^2 = 1) : ∃ v, Has volume (Fa c ψ) v ∧ -Eat ≤ v := by
  let f := fun a x => Lo a (x-c)
  have r (a) : Rapid (f a) := by fun_prop
  have A := atom S C O f r (fun a ha b hb => (integral_sub_right_eq_self (fun x => Lo a x * Lo b x) c).trans (Lon O ha hb)) (Fock.embed 65 ψ)
    (by rw [Fock.inner_embed P hψ.rapid hψ.rapid, ← n]; /-> ⊢ ∫ (x : Config 130), ψ x * ψ x = ∫ (x : Config 130), ψ x ^ 2 -/ simp only [sq])
  --> A : -Eat ≤ (S2 LM fun a b => hf a b * g1 f (Fock.embed 65 ψ) a b) + (S4 LM fun a b c d => Ten Wp a b c d * g2 f (Fock.embed 65 ψ) a b c d) / 2
  have w1 : Weight fun x : Space => wb ‖x-c‖ := (wb_s (by fun_prop)).weight
  have w2 : Weight fun x : Space => vb ‖x-c‖ := Weight.slow_mul (by unfold pv; fun_prop) (wb_s (by fun_prop))
  have w3 (i) : Weight fun x : Config 130 => vb ‖x i-c‖ := Weight.slow_mul (by unfold pv; fun_prop) (wb_s (by fun_prop))
  have i1 (i) : Integrable fun x : Config 130 => wb ‖x i-c‖ * gradSqOf i ψ x := (Weight.mul_rapid (wb_s (by fun_prop)).weight (by fun_prop)).integrable
  have r2 : Rapid fun x => ψ x^2 := by fun_prop
  refine ⟨_, ((Has.fs univ fun i _ => ((Has.of (i1 i)).mul (1/2)).add (Has.of ((w3 i).mul_rapid r2).integrable)).add
    (Has.fs univ fun i _ => Has.fs (Iio i) fun j _ => Has.of ((wA_w c i j).mul_rapid r2).integrable)).to (fun x => by simp only [Fa, add_mul, sum_mul, sum_add_distrib, add_assoc]) rfl, A.trans (add_le_add ?_ ?_)⟩
  --> ⊢ (S2 LM fun a b => hf a b * g1 f (Fock.embed 65 ψ) a b) ≤ ∑ i, ((1 / 2 * ∫ (x : Config 130), wb ‖x i - c‖ * gradSqOf i ψ x) + ∫ (x : Config 130), vb ‖x i - c‖ * ψ x ^ 2)
  · simp only [g1, Fock.inner_destroy₁ _ P hψ.rapid (r _) (r _), spinRdm₁, ← sum_by_spin, S2]
    --> ⊢ ∑ x ∈ range LM, ∑ x_1 ∈ range LM, hf x x_1 * ∑ i, rdm₁ ψ i (f x) (f x_1) ≤ …
    simp only [mul_sum, sum_comm (s := range LM) (t := univ)]
    --> ⊢ ∑ y, ∑ x ∈ range LM, ∑ x_1 ∈ range LM, hf x x_1 * rdm₁ ψ y (f x) (f x_1) ≤ …
    refine sum_le_sum fun i _ => ?_
    --> i : Fin 130;  x✝ : i ∈ univ
    --> ⊢ ∑ x ∈ range LM, ∑ x_1 ∈ range LM, hf x x_1 * rdm₁ ψ i (f x) (f x_1) ≤ … + …
    have := (Slice.Lifts.sum (range LM) fun a _ => Slice.Lifts.sum (range LM) fun b _ => ((Slice.one i).lifts_overlaps hψ.rapid (r a).weight (r b).weight).const_mul (hf a b)).le
      (((lifts_gradSq hψ i w1).const_mul (1/2)).add ((Slice.one i).lifts_mean hψ.rapid w2)) fun x => by
        --> x : Config 130
        --> ⊢ ∑ a ∈ range LM, ∑ a_1 ∈ range LM, hf a a_1 * ((∫ (y : Space), f a y * (fun y => ψ ((Slice.one i).put x y)) y) * ∫ (y : Space), f a_1 y * (fun y => ψ ((Slice.one i).put x y)) y) ≤ (1 / 2 * ∫ (y : Space), wb ‖y - c‖ * gradSq (fun y => ψ ((Slice.one i).put x y)) y) + ∫ (y : Space), vb ‖y - c‖ * (fun y => ψ ((Slice.one i).put x y)) y ^ 2
        have key (u) (hu : Test u) := (one_body H1 O (fun r a b => (inside G r a b).1) c hu).trans_eq
          ((((Has.of (w1.mul_rapid (g := gradSq u) (by fun_prop)).integrable).mul (1/2)).add (Has.of (w2.mul_rapid (g := fun x => u x^2) (by fun_prop)).integrable)).to (fun x => by ring) rfl).e
        --> key : ∀ (u : Space → ℝ), Test u → (quad LM hf fun a => ∫ (x : Space), Lo a (x - c) * u x) ≤ (1 / 2 * ∫ (x : Space), wb ‖x - c‖ * gradSq u x) + ∫ (x : Space), vb ‖x - c‖ * u x ^ 2
        refine le_trans (le_of_eq ?_) (key _ ((Slice.one i).test hψ x))
        --> ⊢ … = quad LM hf fun a => ∫ (x_1 : Space), Lo a (x_1 - c) * ψ ((Slice.one i).put x x_1)
        simp only [quad, f]; /-> ⊢ ∑ x_1 ∈ range LM, ∑ x_2 ∈ range LM, hf x_1 x_2 * ((∫ (y : Space), Lo x_1 (y - c) * ψ ((Slice.one i).put x y)) * ∫ (y : Space), Lo x_2 (y - c) * ψ ((Slice.one i).put x y)) = ∑ x_1 ∈ range LM, ∑ x_2 ∈ range LM, (∫ (x_3 : Space), Lo x_1 (x_3 - c) * ψ ((Slice.one i).put x x_3)) * hf x_1 x_2 * ∫ (x_3 : Space), Lo x_2 (x_3 - c) * ψ ((Slice.one i).put x x_3) -/ sring
    --> this : ∑ a ∈ range LM, ∑ a_1 ∈ range LM, hf a a_1 * (Slice.one i).rdm ψ (f a) (f a_1) ≤ (1 / 2 * ∫ (x : Config 130), wb ‖x i - c‖ * gradSqOf i ψ x) + ∫ (x : Config 130), vb ‖(Slice.one i).get x - c‖ * ψ x ^ 2
    simpa using this
  --> ⊢ (S4 LM fun a b c d => Ten Wp a b c d * g2 f (Fock.embed 65 ψ) a b c d) / 2 ≤ ∑ i, ∑ i_1 < i, ∫ (x : Config 130), wA c (x i) (x i_1) * ψ x ^ 2
  have L (s t) := lift_pairs (I := range LM ×ˢ range LM) (M := fun p q => Ten Wp p.1 p.2 q.1 q.2) (f := fun p => f p.1) (g := fun p => f p.2) s t P hψ (wA_w c 0 1) (fun _ _ => ⟨r _, r _⟩) fun u hu _ => by
    --> s t : ℕ;  u : (Fin 2 → Space) → ℝ;  hu : Test u;  x✝ : s = t → Pauli 2 u
    --> ⊢ ∑ a ∈ range LM ×ˢ range LM, ∑ b ∈ range LM ×ˢ range LM, Ten Wp a.1 a.2 b.1 b.2 * ((∫ (y : Fin 2 → Space), f a.1 (y 0) * f a.2 (y 1) * u y) * ∫ (y : Fin 2 → Space), f b.1 (y 0) * f b.2 (y 1) * u y) ≤ ∫ (y : Config 2), wA c (y 0) (y 1) * u y ^ 2
    simp only [sum_product]
    --> ⊢ ∑ x ∈ range LM, ∑ x_1 ∈ range LM, ∑ x_2 ∈ range LM, ∑ x_3 ∈ range LM, Ten Wp x x_1 x_2 x_3 * ((∫ (y : Fin 2 → Space), f x (y 0) * f x_1 (y 1) * u y) * ∫ (y : Fin 2 → Space), f x_2 (y 0) * f x_3 (y 1) * u y) ≤ …
    refine baz (μ := volume) B C O (fun a b (y : Config 2) => f a (y 0) * f b (y 1)) (fun y => ker Lne Lv (y 0 - y 1)) (fun y => wA c (y 0) (y 1)) u _ _
      (.of ((wA_w c 0 1).mul_rapid (by fun_prop)).integrable) (fun a b => .of (((r a).pair (r b)).mul_slow hu.slow).integrable) (fun a ha b hb e he d hd => ?_) ?_
    --> a : ℕ;  ha : a < LM;  b : ℕ;  hb : b < LM;  e : ℕ;  he : e < LM;  d : ℕ;  hd : d < LM
    --> ⊢ Has volume (fun p => f a (p 0) * f b (p 1) * (f e (p 0) * f d (p 1)) * ker Lne Lv (p 0 - p 1)) (Lg a e b d)
    · have h := Ltwo O T ha he hb hd
      --> h : Has volume (fun p => Lo a p.1 * Lo e p.1 * (Lo b p.2 * Lo d p.2) * ker Lne Lv (p.1 - p.2)) (Lg a e b d)
      have m := volume_preserving_finTwoArrow Space
      --> m : MeasurePreserving (⇑MeasurableEquiv.finTwoArrow) volume volume
      have em := (MeasurableEquiv.finTwoArrow (α := Space)).measurableEmbedding
      --> em : MeasurableEmbedding ⇑MeasurableEquiv.finTwoArrow
      refine (Has.mk (((m.integrable_comp_emb em).2 h.i).comp_sub_right fun _ => c) ((integral_sub_right_eq_self _ _).trans ((m.integral_comp em _).trans h.e))).to (fun y => ?_) rfl
      --> y : Fin 2 → Space
      --> ⊢ ((fun p => Lo a p.1 * Lo e p.1 * (Lo b p.2 * Lo d p.2) * ker Lne Lv (p.1 - p.2)) ∘ ⇑MeasurableEquiv.finTwoArrow) (y - fun x => c) = f a (y 0) * f b (y 1) * (f e (y 0) * f d (y 1)) * ker Lne Lv (y 0 - y 1)
      simp [f, -mul_eq_mul_right_iff]; /-> ⊢ Lo a (y 0 - c) * Lo e (y 0 - c) * (Lo b (y 1 - c) * Lo d (y 1 - c)) * ker Lne Lv (y 0 - y 1) = Lo a (y 0 - c) * Lo b (y 1 - c) * (Lo e (y 0 - c) * Lo d (y 1 - c)) * ker Lne Lv (y 0 - y 1) -/ ring
    --> ⊢ ∀ᵐ (p : Config 2), 0 ≤ wA c (p 0) (p 1) ∧ ((∀ (a b : ℕ), f a (p 0) * f b (p 1) = 0) ∨ 1 ≤ ker Lne Lv (p 0 - p 1) * wA c (p 0) (p 1))
    filter_upwards [ae_distinct] with y hy
    --> y : Config 2;  hy : ∀ (i j : Fin 2), i ≠ j → y i ≠ y j
    --> ⊢ 0 ≤ wA c (y 0) (y 1) ∧ ((∀ (a b : ℕ), f a (y 0) * f b (y 1) = 0) ∨ 1 ≤ ker Lne Lv (y 0 - y 1) * wA c (y 0) (y 1))
    have ne := hy 0 1 (by decide)
    --> ne : y 0 ≠ y 1
    refine ⟨mul_nonneg (mul_nonneg (wb0 _) (wb0 _)) (ws0 ne), ?_⟩
    --> ⊢ (∀ (a b : ℕ), f a (y 0) * f b (y 1) = 0) ∨ 1 ≤ ker Lne Lv (y 0 - y 1) * wA c (y 0) (y 1)
    by_cases h0 : ‖y 0-c‖ < rb
    swap; /-> h0 : ¬‖y 0 - c‖ < rb -/ exact .inl fun a b => by simp [f, Lo_z _ h0]
    --> h0 : ‖y 0 - c‖ < rb
    by_cases h1 : ‖y 1-c‖ < rb
    swap; /-> h1 : ¬‖y 1 - c‖ < rb -/ exact .inl fun a b => by simp [f, Lo_z _ h1]
    --> h1 : ‖y 1 - c‖ < rb
    have t := dist_triangle_right (y 0) (y 1) c
    --> x✝ : s = t✝ → Pauli 2 u;  t : dist (y 0) (y 1) ≤ dist (y 0) c + dist (y 1) c
    simp only [dist_eq_norm] at t
    --> t : ‖y 0 - y 1‖ ≤ ‖y 0 - c‖ + ‖y 1 - c‖
    right; /-> ⊢ 1 ≤ ker Lne Lv (y 0 - y 1) * wA c (y 0) (y 1) -/ simpa [wA, wb, h0, h1] using kw G (norm_sub_pos_iff.2 ne) (by linarith [rbv])
  --> L : ∀ (s t : ℕ), ∑ a ∈ range LM ×ˢ range LM, ∑ b ∈ range LM ×ˢ range LM, Ten Wp a.1 a.2 b.1 b.2 * spinRdm₂ 65 ψ s t (f a.1) (f a.2) (f b.1) (f b.2) ≤ ∑ i with spin 65 i = s, ∑ j with spin 65 j = t ∧ j ≠ i, ∫ (x : Config 130), wA c (![x i, x j] 0) (![x i, x j] 1) * ψ x ^ 2
  have := sl (n := 2) fun s _ => sl (n := 2) fun t _ => L s t
  --> this : ∑ i ∈ range 2, ∑ i_1 ∈ range 2, ∑ a ∈ range LM ×ˢ range LM, ∑ b ∈ range LM ×ˢ range LM, Ten Wp a.1 a.2 b.1 b.2 * spinRdm₂ 65 ψ i i_1 (f a.1) (f a.2) (f b.1) (f b.2) ≤ ∑ i ∈ range 2, ∑ i_1 ∈ range 2, ∑ i with spin 65 i = i, ∑ j with spin 65 j = i_1 ∧ j ≠ i, ∫ (x : Config 130), wA c (![x i, x j] 0) (![x i, x j] 1) * ψ x ^ 2
  rw [← sum_pairs_by_spin] at this
  --> this : … ≤ ∑ i, ∑ j < i, ((∫ (x : Config 130), …) + ∫ (x : Config 130), wA c (![x j, x i] 0) (![x j, x i] 1) * ψ x ^ 2)
  simp only [g2, Fock.inner_destroy₂ _ _ P hψ.rapid (r _) (r _) (r _) (r _), mul_sum, S4sum]
  --> ⊢ (∑ x ∈ range 2, ∑ k ∈ range 2, S4 LM fun a b c d => Ten Wp a b c d * spinRdm₂ 65 ψ x k (f a) (f b) (f c) (f d)) / 2 ≤ …
  simp only [sum_product] at this
  --> this : ∑ x ∈ range 2, ∑ x_1 ∈ range 2, ∑ x_2 ∈ range LM, ∑ x_3 ∈ range LM, ∑ x_4 ∈ range LM, ∑ x_5 ∈ range LM, Ten Wp x_2 x_3 x_4 x_5 * spinRdm₂ 65 ψ x x_1 (f x_2) (f x_3) (f x_4) (f x_5) ≤ …
  rw [div_le_iff₀ two_pos]; refine le_trans this (le_of_eq ?_)
  --> ⊢ ∑ i, ∑ j < i, ((∫ (x : Config 130), wA c (![x i, x j] 0) (![x i, x j] 1) * ψ x ^ 2) + ∫ (x : Config 130), wA c (![x j, x i] 0) (![x j, x i] 1) * ψ x ^ 2) = (∑ i, …) * 2
  simp only [sum_mul]; refine sum_congr rfl fun i _ => sum_congr rfl fun j _ => ?_
  --> i : Fin 130;  x✝¹ : i ∈ univ;  j : Fin 130;  x✝ : j ∈ Iio i
  --> ⊢ … + … = (∫ (x : Config 130), wA c (x i) (x j) * ψ x ^ 2) * 2
  have sy (x y) : wA c x y = wA c y x := by rw [wA, wA, norm_sub_rev x y]; /-> ⊢ wb ‖x - c‖ * wb ‖y - c‖ * ws ‖y - x‖ = wb ‖y - c‖ * wb ‖x - c‖ * ws ‖y - x‖ -/ ring
  simp only [Matrix.cons_val_zero, Matrix.cons_val_one, fun x : Config 130 => sy (x j) (x i)]; /-> ⊢ … + ∫ (x : Config 130), wA c (x i) (x j) * ψ x ^ 2 = (∫ (x : Config 130), wA c (x i) (x j) * ψ x ^ 2) * 2 -/ ring
theorem lower (T : Two.Facts) (O : OrbL.Facts) (H1 : One.Facts) (C : Chan.Facts) (S : Sos.Facts) (B : Baz.Facts) (G : Geo.Facts) (N : Nuc.Facts) :
    Cq - 13 * Eat ≤ quantity := by
  refine (regular_molecule _ _ _).le_groundEnergy_iff_states.2 fun ψ ⟨s, k, P, n⟩ => ?_
  --> ψ : (Fin 130 → Space) → ℝ;  x✝ : (molecule 130 65 nuclei).IsState ψ;  s : ContDiff ℝ (↑⊤) ψ
  --> k : HasCompactSupport ψ;  P : (molecule 130 65 nuclei).Allowed ψ
  --> n : ∫ (x : Fin 130 → Space), ψ x ^ 2 = 1  ⊢ Cq - 13 * Eat ≤ (molecule 130 65 nuclei).energy ψ
  have hψ : Test ψ := ⟨s, k⟩
  choose v hv l using fun a => per_atom T O H1 C S B G (Rn a) hψ P n
  --> v : ℕ → ℝ;  hv : ∀ (a : ℕ), Has volume (Fa (Rn a) ψ) (v a);  l : ∀ (a : ℕ), -Eat ≤ v a
  have e : Has volume _ ((molecule 130 65 nuclei).energy ψ) := .of (by fun_prop)
  --> e : Has volume (fun x => kinetic (molecule 130 65 nuclei).mass ψ x + (molecule 130 65 nuclei).potential x * ψ x ^ 2) ((molecule 130 65 nuclei).energy ψ)
  refine le_trans ?_ ((((Has.mk (by fun_prop) n).mul Cq).add (Has.sum 13 fun a _ => hv a)).le e ?_)
  --> ⊢ Cq - 13 * Eat ≤ Cq * 1 + ∑ i ∈ range 13, v i
  · have := sl (n := 13) fun a _ => l a
    --> this : ∑ i ∈ range 13, -Eat ≤ ∑ i ∈ range 13, v i
    simp at this; /-> this : -(13 * Eat) ≤ ∑ i ∈ range 13, v i -/ linarith
  --> ⊢ ∀ᵐ (x : Fin 130 → Space), Cq * ψ x ^ 2 + ∑ i ∈ range 13, Fa (Rn i) ψ x ≤ kinetic (molecule 130 65 nuclei).mass ψ x + (molecule 130 65 nuclei).potential x * ψ x ^ 2
  filter_upwards [ae_distinct, ae_all_iff.2 fun i : Fin 130 => ae_all_iff.2 fun a => ae_particle (volume.ae_ne (Rn a)) i] with x d ne
  --> x : Fin 130 → Space;  d : ∀ (i j : Fin 130), i ≠ j → x i ≠ x j
  --> ne : ∀ (i : Fin 130) (i_1 : ℕ), x i ≠ Rn i_1
  simp only [Fa]; rw [sum_add_distrib, ← sum_mul, add_left_comm, ← add_mul]
  --> ⊢ ∑ x_1 ∈ range 13, ∑ i, 1 / 2 * (wb ‖x i - Rn x_1‖ * gradSqOf i ψ x) + (Cq + ∑ i ∈ range 13, (∑ i_1, vb ‖x i_1 - Rn i‖ + ∑ i_1, ∑ j < i_1, wA (Rn i) (x i_1) (x j))) * ψ x ^ 2 ≤ …
  refine add_le_add ?_ (mul_le_mul_of_nonneg_right ?_ (sq_nonneg _))
  --> ⊢ ∑ x_1 ∈ range 13, ∑ i, 1 / 2 * (wb ‖x i - Rn x_1‖ * gradSqOf i ψ x) ≤ kinetic (molecule 130 65 nuclei).mass ψ x
  · rw [sum_comm, kinetic_eq]; refine sum_le_sum fun i _ => ?_
    --> i : Fin 130;  x✝ : i ∈ univ
    --> ⊢ ∑ x_1 ∈ range 13, … ≤ gradSqOf i ψ x / (2 * (molecule 130 65 nuclei).mass i)
    have : 0 ≤ gradSqOf i ψ x := by unfold gradSqOf; /-> ⊢ 0 ≤ ∑ k, pd (unitOf i k) ψ x ^ 2 -/ positivity
    rw [← mul_sum, ← sum_mul]; grw [wsum N]; simp [molecule]; /-> ⊢ 2⁻¹ * gradSqOf i ψ x ≤ gradSqOf i ψ x / 2 -/ linarith
  --> ⊢ Cq + ∑ i ∈ range 13, (∑ i_1, vb ‖x i_1 - Rn i‖ + ∑ i_1, ∑ j < i_1, wA (Rn i) (x i_1) (x j)) ≤ (molecule 130 65 nuclei).potential x
  have o := onsager_clouds x (w := fun _ => 2) (by simp) (range 13) (fun _ => 10.00002) Rn (v := fun _ => 2.56) (by norm_num)
  --> o : ∑ i, (∑ a ∈ range 13, 10.00002 * softCoulomb (1 / √(2 + 2.56)) ‖x i - Rn a‖ - 1 / √(2 * Real.pi * 2)) - (∑ a ∈ range 13, ∑ b ∈ range 13, 10.00002 * softCoulomb (1 / √(2.56 + 2.56)) ‖Rn a - Rn b‖ * 10.00002) / 2 ≤ ∑ i, ∑ j < i, softCoulomb (1 / √(2 + 2)) ‖x i - x j‖
  have q : √(2+2) = 2 := by rw [show (2+2:ℝ) = 2^2 by norm_num]; /-> ⊢ √(2 ^ 2) = 2 -/ simp
  simp only [DN_eq, q, show 1/√(2+2.56) = nu by norm_num [nu], show (2.56+2.56:ℝ) = 5.12 by norm_num] at o
  --> o : ∑ x_1, (∑ x_2 ∈ range 13, 10.00002 * softCoulomb nu ‖x x_1 - Rn x_2‖ - 1 / √(2 * Real.pi * 2)) - (∑ x ∈ range 13, ∑ x_1 ∈ range 13, 10.00002 * softCoulomb (1 / √5.12) (DN x x_1) * 10.00002) / 2 ≤ ∑ x_1, ∑ x_2 < x_1, softCoulomb (1 / 2) ‖x x_1 - x x_2‖
  have a : ∑ a ∈ range 13, ∑ i, ∑ j ∈ Iio i, wA (Rn a) (x i) (x j) ≤ ∑ i, ∑ j ∈ Iio i, ws ‖x i - x j‖ := by
    rw [sum_comm]; refine sum_le_sum fun i _ => ?_
    --> i : Fin 130;  x✝ : i ∈ univ
    --> ⊢ ∑ x_1 ∈ range 13, ∑ j < i, wA (Rn x_1) (x i) (x j) ≤ ∑ j < i, ws ‖x i - x j‖
    rw [sum_comm]; refine sum_le_sum fun j hj => ?_
    --> j : Fin 130;  hj : j ∈ Iio i  ⊢ ∑ x_1 ∈ range 13, wA (Rn x_1) (x i) (x j) ≤ ws ‖x i - x j‖
    simp only [wA, ← sum_mul]
    --> ⊢ (∑ i_1 ∈ range 13, wb ‖x i - Rn i_1‖ * wb ‖x j - Rn i_1‖) * ws ‖x i - x j‖ ≤ ws ‖x i - x j‖
    exact mul_le_of_le_one_left (ws0 (d i j (mem_Iio.1 hj).ne')) ((sl fun a _ => mul_le_of_le_one_right (wb0 _) (wb1 _)).trans (wsum N _))
  have b := sum_le_sum (s := univ) fun i _ => add_le_add (sl (n := 13) fun a _ => allr G _ (norm_sub_pos_iff.2 (ne i a))) (grid G (x i))
  --> b : ∑ i, (∑ i_1 ∈ range 13, vb ‖x i - Rn i_1‖ + ∑ a ∈ range 13, Ph ‖x i - Rn a‖) ≤ ∑ i, (∑ i_1 ∈ range 13, (10.00002 * softCoulomb nu ‖x i - Rn i_1‖ - 10 / ‖x i - Rn i_1‖ + Ph ‖x i - Rn i_1‖) + 0.39)
  rw [sum_add_distrib, sum_comm]
  --> ⊢ Cq + (∑ y, ∑ x_1 ∈ range 13, vb ‖x y - Rn x_1‖ + ∑ x_1 ∈ range 13, ∑ i, ∑ j < i, wA (Rn x_1) (x i) (x j)) ≤ …
  simp only [molecule, coulomb, nuc_sum, NR_eq, Cq, soft_eq, ws, sum_add_distrib, sum_sub_distrib, sum_const, card_univ, Fintype.card_fin, nsmul_eq_mul] at a b o ⊢
  --> a : … ≤ ∑ x_1, ∑ x_2 < x_1, 1 / ‖x x_1 - x x_2‖ - ∑ x_1, ∑ x_2 < x_1, softCoulomb (1 / 2) ‖x x_1 - x x_2‖
  --> b : ∑ x_1, ∑ i ∈ range 13, vb ‖x x_1 - Rn i‖ + ∑ x_1, ∑ a ∈ range 13, Ph ‖x x_1 - Rn a‖ ≤ ∑ x_1, ∑ x_2 ∈ range 13, 10.00002 * softCoulomb nu ‖x x_1 - Rn x_2‖ - ∑ x_1, ∑ x_2 ∈ range 13, 10 / ‖x x_1 - Rn x_2‖ + ∑ x_1, ∑ x_2 ∈ range 13, Ph ‖x x_1 - Rn x_2‖ + ↑130 * 0.39
  --> o : ∑ x_1, … - ↑130 * (1 / √(2 * Real.pi * 2)) - … ≤ …
  --> ⊢ NR - (∑ x ∈ range 13, ∑ x_1 ∈ range 13, 10.00002 * softCoulomb (1 / √5.12) (DN x x_1) * 10.00002) / 2 - 130 * (0.39 + 1 / √(2 * Real.pi * 2)) + … ≤ ∑ x_1, ∑ j < x_1, 1 / ‖x x_1 - x j‖ - ∑ x_1, ∑ a ∈ range 13, 10 / ‖x x_1 - Rn a‖ + NR
  push_cast at *; /-> b : … ≤ … + 130 * 0.39;  o : … - 130 * (1 / √(2 * Real.pi * 2)) - … ≤ … -/ linarith
end Ne13
end
end

-- Module OrbU
def OrbU.Facts : Prop :=
  (((Numerics.«Uoff» (0 : ℕ)) = (0 : ℕ)) ∧ (∀ «p» : ℕ, «p» < (Numerics.«Uns») → ((Numerics.«Uoff» («p» + (1 : ℕ))) = ((Numerics.«Uoff» «p») + (((2 : ℕ) * (Numerics.«Uls» «p»)) + (1 : ℕ)))))) ∧
  (∀ «p» : ℕ, «p» < (Numerics.«Uns») → (∀ «m» : ℕ, «m» < (((2 : ℕ) * … (the rest restates the numerics in Lean)
section
noncomputable section
namespace Ne13
open QM Numerics Finset
set_option maxHeartbeats 1000000
def Uo (a : ℕ) : Space → ℝ := sf rb (pv 36 (UR (Ush a))) (Y (Uan a))
@[fun_prop] theorem Uo_r (a) : Rapid (Uo a) := sf_rapid _ (pv_cont _ _) (Y_c _)
theorem Uo_z (a) {x : Space} (h : ¬ ‖x‖ < rb) : Uo a x = 0 := if_neg h
theorem Umul (a c x) : Uo a x * Uo c x = sf rb (fun r => pv 36 (UR (Ush a)) r * pv 36 (UR (Ush c)) r) (fun x => Y (Uan a) x * Y (Uan c) x) x := by
  unfold Uo sf; /-> ⊢ ((if ‖x‖ < rb then pv 36 (UR (Ush a)) ‖x‖ * Y (Uan a) (‖x‖⁻¹ • x) else 0) * if ‖x‖ < rb then pv 36 (UR (Ush c)) ‖x‖ * Y (Uan c) (‖x‖⁻¹ • x) else 0) = if ‖x‖ < rb then … ‖x‖ * … (‖x‖⁻¹ • x) else 0 -/ split_ifs <;> ring
theorem UW_eq (p) (hp : p < Uns) (k) : UW p k = Uc0 p k - ∑ q ∈ range p, (if Uls q = Uls p then ip (UW q) (Uc0 p) / Unn q else 0) * UW q k := by
  have a (q b) : ip (UW q) b = ∑ u ∈ range Uns, UA q u * ip (Uc0 u) b := by
    simp only [ip, UW, sum_mul]; rw [sum_comm]; /-> ⊢ ∑ y ∈ range Uns, ∑ x ∈ range 36, UA q y * Uc0 y x * ∑ j ∈ range 36, b j * pm (x + j + 2) = ∑ u ∈ range Uns, UA q u * ∑ i ∈ range 36, Uc0 u i * ∑ j ∈ range 36, b j * pm (i + j + 2) -/ simp only [mul_assoc, ← mul_sum]
  have n (q) : Unn q = ∑ i ∈ range Uns, UA q i * ∑ j ∈ range Uns, UA q j * US j i :=
    (a q (UW q)).trans (sc fun i _ => by rw [ip_comm, a]; /-> q i : ℕ;  x✝ : i < Uns  ⊢ UA q i * ∑ u ∈ range Uns, UA q u * ip (Uc0 u) (Uc0 i) = UA q i * ∑ j ∈ range Uns, UA q j * US j i -/ rfl)
  have e (u) : UA p u = ((if p = u then 1 else 0 : ℕ) : ℝ) - ∑ q ∈ range p, (if Uls q = Uls p then ip (UW q) (Uc0 p) / Unn q else 0) * UA q u := by
    rw [UA]; simp only [a, n]; /-> ⊢ ↑(if p = u then 1 else 0) - ∑ q ∈ range p, (if Uls q = Uls p then (∑ i ∈ range Uns, UA q i * US i p) / ∑ i ∈ range Uns, UA q i * ∑ j ∈ range Uns, UA q j * US j i else 0) * UA q u = ↑(if p = u then 1 else 0) - ∑ x ∈ range p, (if Uls x = Uls p then (∑ u ∈ range Uns, UA x u * ip (Uc0 u) (Uc0 p)) / ∑ i ∈ range Uns, UA x i * ∑ j ∈ range Uns, UA x j * US j i else 0) * UA x u -/ rfl
  rw [UW]; simp only [e, sub_mul, sum_sub_distrib, sum_mul]
  --> ⊢ ∑ x ∈ range Uns, ↑(if p = x then 1 else 0) * Uc0 x k - ∑ x ∈ range Uns, ∑ i ∈ range p, (if Uls i = Uls p then ip (UW i) (Uc0 p) / Unn i else 0) * UA i x * Uc0 x k = …
  refine congrArg₂ _ (by simp [hp]) ?_
  --> ⊢ ∑ x ∈ range Uns, ∑ i ∈ range p, (if Uls i = Uls p then ip (UW i) (Uc0 p) / Unn i else 0) * UA i x * Uc0 x k = ∑ q ∈ range p, (if Uls q = Uls p then ip (UW q) (Uc0 p) / Unn q else 0) * UW q k
  rw [sum_comm]; /-> ⊢ ∑ y ∈ range p, ∑ x ∈ range Uns, (if Uls y = Uls p then ip (UW y) (Uc0 p) / Unn y else 0) * UA y x * Uc0 x k = … -/ exact sc fun q _ => by rw [UW.eq_1 q k, mul_sum]; /-> q : ℕ;  x✝ : q < p  ⊢ ∑ x ∈ range Uns, … * UA q x * Uc0 x k = ∑ i ∈ range Uns, (if Uls q = Uls p then ip (UW q) (Uc0 p) / Unn q else 0) * (UA q i * Uc0 i k) -/ simp only [mul_assoc]
variable (H : OrbU.Facts)
include H
theorem Uflat (f : ℕ → ℝ) : ∑ a ∈ range UM, f a = ∑ p ∈ range Uns, ∑ m ∈ range (2*Uls p+1), f (Uoff p + m) := flat _ _ _ H.1.1 H.1.2 f
theorem Uperp (p) : p < Uns → ∀ q < p, Uls q = Uls p → ip (UW q) (UW p) = 0 := by
  induction' p using Nat.strong_induction_on with p ih
  --> ih : ∀ m < p, m < Uns → ∀ q < m, Uls q = Uls m → ip (UW q) (UW m) = 0
  intro hp q hq e
  --> hp : p < Uns;  q : ℕ;  hq : q < p;  e : Uls q = Uls p
  rw [ip_lin, lin_gs _ (UW_eq p hp)]; simp only [← ip_lin]
  --> ⊢ ip (UW q) (Uc0 p) - ∑ x ∈ range p, (if Uls x = Uls p then ip (UW x) (Uc0 p) / Unn x else 0) * ip (UW q) (UW x) = 0
  rw [s1 q hq, if_pos e, show ip (UW q) (UW q) = Unn q from rfl, div_mul_cancel₀ _ (H.2.2.2.2.2.1 q (by omega)).ne', sub_self]
  --> ⊢ ∀ i < p, i ≠ q → (if Uls i = Uls p then ip (UW i) (Uc0 p) / Unn i else 0) * ip (UW q) (UW i) = 0
  intro i hi ne
  --> i : ℕ;  hi : i < p;  ne : i ≠ q
  split_ifs with h
  --> h : Uls i = Uls p  ⊢ ip (UW i) (Uc0 p) / Unn i * ip (UW q) (UW i) = 0
  · rcases ne.lt_or_gt with l | l
    --> l : i < q
    · rw [ip_comm (UW q), ih q hq (by omega) i l (by omega), mul_zero]
    --> l : q < i
    · rw [ih i hi (by omega) q l (by omega), mul_zero]
  --> h : ¬Uls i = Uls p  ⊢ 0 * ip (UW q) (UW i) = 0
  · simp
theorem Uron {p q} (hp : p < Uns) (hq : q < Uns) (e : Uls p = Uls q) : ip (UR p) (UR q) = if p = q then 1 else 0 := by
  have : ip (UR p) (UR q) = ip (UW p) (UW q) / (√(Unn p) * √(Unn q)) := by simp only [ip, UR, mul_sum, sum_div]; /-> ⊢ ∑ i ∈ range 36, ∑ i_1 ∈ range 36, UW p i / √(Unn p) * (UW q i_1 / √(Unn q) * pm (i + i_1 + 2)) = ∑ x ∈ range 36, ∑ i ∈ range 36, UW p x * (UW q i * pm (x + i + 2)) / (√(Unn p) * √(Unn q)) -/ sring
  rw [this]
  --> ⊢ ip (UW p) (UW q) / (√(Unn p) * √(Unn q)) = if p = q then 1 else 0
  rcases lt_trichotomy p q with h | rfl | h
  --> h : p < q
  · simp [Uperp H q hq p h e, h.ne]
  --> hq : p < Uns;  e : Uls p = Uls p;  this : ip (UR p) (UR p) = ip (UW p) (UW p) / (√(Unn p) * √(Unn p))
  --> ⊢ ip (UW p) (UW p) / (√(Unn p) * √(Unn p)) = if p = p then 1 else 0
  · have := H.2.2.2.2.2.1 p hp
    --> this : 0 < Unn p
    rw [Real.mul_self_sqrt this.le, if_pos rfl]; /-> ⊢ ip (UW p) (UW p) / Unn p = 1 -/ exact div_self this.ne'
  --> h : q < p
  · rw [ip_comm]; /-> ⊢ ip (UW q) (UW p) / (√(Unn p) * √(Unn q)) = if p = q then 1 else 0 -/ simp [Uperp H p hp q h e.symm, h.ne']
theorem Uon {a b} (ha : a < UM) (hb : b < UM) : ∫ x, Uo a x * Uo b x = if a = b then 1 else 0 := by
  obtain ⟨a1, a2, a3⟩ := H.2.2.1 a ha
  --> a1 : Ush a < Uns;  a2 : Uan a < 36;  a3 : ll (Uan a) = Uls (Ush a)
  obtain ⟨b1, b2, b3⟩ := H.2.2.1 b hb
  --> b1 : Ush b < Uns;  b2 : Uan b < 36;  b3 : ll (Uan b) = Uls (Ush b)
  simp only [Umul]
  --> ⊢ ∫ (x : Space), sf rb (fun r => pv 36 (UR (Ush a)) r * pv 36 (UR (Ush b)) r) (fun x => Y (Uan a) x * Y (Uan b) x) x = if a = b then 1 else 0
  rw [sf_int _ (by fun_prop) (by fun_prop), (Y_on a2 b2).e, (hpv 2 36 36 _ _).e]
  --> ⊢ ((∑ i ∈ range 36, UR (Ush a) i * ∑ j ∈ range 36, UR (Ush b) j * pm (i + j + 2)) * if Uan a = Uan b then 1 else 0) = if a = b then 1 else 0
  change ip _ _ * _ = _
  --> ⊢ (ip (UR (Ush a)) (UR (Ush b)) * if Uan a = Uan b then 1 else 0) = if a = b then 1 else 0
  have := H.2.2.2.1 a ha b hb
  --> this : a = b ∨ Ush a ≠ Ush b ∨ Uan a ≠ Uan b
  by_cases e : Uan a = Uan b
  --> e : Uan a = Uan b
  · rw [Uron H a1 b1 (by rw [← a3, ← b3, e]), if_pos e, mul_one]
    --> ⊢ (if Ush a = Ush b then 1 else 0) = if a = b then 1 else 0
    exact if_congr ⟨by tauto, by rintro rfl; rfl⟩ rfl rfl
  --> e : ¬Uan a = Uan b
  · rw [if_neg e, if_neg (by rintro rfl; exact e rfl), mul_zero]
theorem Utwo (T : Two.Facts) {a c b d} (ha : a < UM) (hc : c < UM) (hb : b < UM) (hd : d < UM) :
    Has volume (fun p : Space × Space => Uo a p.1 * Uo c p.1 * (Uo b p.2 * Uo d p.2) * ker Une Uv (p.1 - p.2)) (Ug a c b d) := by
  have A := H.2.2.1
  --> A : ∀ a < UM, Ush a < Uns ∧ Uan a < 36 ∧ ll (Uan a) = Uls (Ush a)
  have e (x r) : pv 71 (UPC x) r = pv 36 (UR (Upf x)) r * pv 36 (UR (Ups x)) r := by
    rw [pv_mul]; simp only [pv, UPC, sum_mul]
    --> ⊢ ∑ k ∈ range 71, ∑ x_1 ∈ range 36, ∑ i ∈ range 36, (if x_1 + i = k then UR (Upf x) x_1 * UR (Ups x) i else 0) * r ^ k = ∑ i ∈ range 36, ∑ j ∈ range 36, UR (Upf x) i * UR (Ups x) j * r ^ (i + j)
    rw [sum_comm]; refine sc fun k hk => ?_
    --> k : ℕ;  hk : k < 36
    --> ⊢ ∑ x_1 ∈ range 71, ∑ i ∈ range 36, (if k + i = x_1 then UR (Upf x) k * UR (Ups x) i else 0) * r ^ x_1 = ∑ j ∈ range 36, UR (Upf x) k * UR (Ups x) j * r ^ (k + j)
    rw [sum_comm]; refine sc fun l hl => ?_
    --> l : ℕ;  hl : l < 36
    --> ⊢ ∑ x_1 ∈ range 71, (if k + l = x_1 then UR (Upf x) k * UR (Ups x) l else 0) * r ^ x_1 = UR (Upf x) k * UR (Ups x) l * r ^ (k + l)
    simp [show k+l < 71 by omega]
  have f (p q) (hp : p < Uns) (hq : q < Uns) (r) : pv 36 (UR p) r * pv 36 (UR q) r = pv 71 (UPC (Upid p q)) r := by
    rcases H.2.2.2.2.1 p hp q hq with h | h <;> rw [e, h.1, h.2]; /-> h : Upf (Upid p q) = q ∧ Ups (Upid p q) = p  ⊢ pv 36 (UR p) r * pv 36 (UR q) r = pv 36 (UR q) r * pv 36 (UR p) r -/ ring
  simp only [Umul, f _ _ (A a ha).1 (A c hc).1, f _ _ (A b hb).1 (A d hd).1]
  --> ⊢ Has volume (fun p => sf rb (fun r => pv 71 (UPC (Upid (Ush a) (Ush c))) r) (fun x => Y (Uan a) x * Y (Uan c) x) p.1 * sf rb (fun r => pv 71 (UPC (Upid (Ush b) (Ush d))) r) (fun x => Y (Uan b) x * Y (Uan d) x) p.2 * ker Une Uv (p.1 - p.2)) (Ug a c b d)
  exact two_int T (A a ha).2.1 (A c hc).2.1 (A b hb).2.1 (A d hd).2.1 ..
end Ne13
end
end

-- Module Kin
def Kin.Facts : Prop :=
  (∀ «p» : ℕ, «p» < (Numerics.«Uns») → (((Numerics.«Uls» «p») < (5 : ℕ)) ∧ (((∑ «k» ∈ Finset.range (36 : ℕ), ((Numerics.«Uc0» «p» «k») * (Numerics.«rb» ^ «k»))) = (0 : ℝ)) ∧ (∀ «k» : ℕ, «k» < (Numerics.«Uls» «p») → ((Numerics.«Uc0» «p» «k») = (0 : ℝ)))))) ∧
  True
section
noncomputable section
namespace Ne13
open QM Numerics Finset
set_option maxHeartbeats 1000000
@[fun_prop] theorem Y_sm (a) : ContDiff ℝ (⊤:ℕ∞) (Y a) := by unfold Y; /-> ⊢ ContDiff ℝ (↑⊤) (solidHarmonic (ll a) (mz a)) -/ fun_prop
@[fun_prop] theorem dY_sm (a v) : ContDiff ℝ (⊤:ℕ∞) (pd v (Y a)) := ((Y_sm a).fderiv_right (by simp)).clm_apply contDiff_const
@[fun_prop] theorem dY_c (a v) : Continuous (pd v (Y a)) := (dY_sm a v).continuous
theorem Y_d (a) : Differentiable ℝ (Y a) := (Y_sm a).differentiable (by simp)
theorem Y_h {a} (h : a < 36) (t : ℝ) (x) : Y a (t • x) = t^ll a * Y a x := solidHarmonic_smul (mz_mem a h) t x
theorem Y_eu {a} (h : a < 36) (x : Space) : ∑ k, x k * pd (unit k) (Y a) x = ll a * Y a x := pd_solidHarmonic (mz_mem a h) x
theorem dY_h {a} (h : a < 36) (t : ℝ) (v x) : t * pd v (Y a) (t • x) = t^ll a * pd v (Y a) x := by
  have := (Y_d a (t • x)).hasFDerivAt.comp x ((hasFDerivAt_id x).const_smul t)
  --> this : HasFDerivAt (Y a ∘ HSMul.hSMul t) (fderiv ℝ (Y a) (t • x) ∘SL (t • ContinuousLinearMap.id ℝ Space)) x
  simp only [Function.comp_def, Pi.smul_apply, id, Y_h h] at this
  --> this : HasFDerivAt (fun x => t ^ ll a * Y a x) (fderiv ℝ (Y a) (t • x) ∘SL (t • ContinuousLinearMap.id ℝ Space)) x
  simpa [pd] using congrArg (· v) (this.unique ((Y_d a x).hasFDerivAt.const_mul _))
theorem YY {a b} (ha : a < 36) (hb : b < 36) : Has solidAngle (fun x => ∑ k, pd (unit k) (Y a) x * pd (unit k) (Y b) x - ll a * ll b * (Y a x * Y b x)) (ll a * (ll a+1) * if a = b then 1 else 0) := by
  have D (k) := (dY_sm a (unit k)).differentiable (by simp)
  --> D : ∀ (k : Fin 3), Differentiable ℝ (pd (unit k) (Y a))
  have p (k) (x : Space) : pd x (fun x => pd (unit k) (Y a) x * Y b x) x = (ll a + ll b - 1) * (pd (unit k) (Y a) x * Y b x) := by
    have := (hasDerivAt_id' (1:ℝ)).fun_mul ((((D k).fun_mul (Y_d b)) x).hasFDerivAt.comp_hasDerivAt_of_eq 1 ((hasDerivAt_id' (1:ℝ)).smul_const x) (by simp))
    --> this : HasDerivAt (fun i => i * ((fun i => pd (unit k) (Y a) i * Y b i) ∘ fun y => y • x) i) (1 * ((fun i => pd (unit k) (Y a) i * Y b i) ∘ fun y => y • x) 1 + 1 * (fderiv ℝ (fun i => pd (unit k) (Y a) i * Y b i) x) (1 • x)) 1
    simp only [Function.comp, ← mul_assoc, dY_h ha, Y_h hb] at this
    --> this : HasDerivAt (fun i => i ^ ll a * pd (unit k) (Y a) x * i ^ ll b * Y b x) (1 ^ ll a * pd (unit k) (Y a) x * 1 ^ ll b * Y b x + …) 1
    have := this.unique ((((hasDerivAt_pow _ _).mul_const _).fun_mul (hasDerivAt_pow _ _)).mul_const _)
    --> this : … + … = (↑(ll a) * 1 ^ (ll a - 1) * pd (unit k) (Y a) x * 1 ^ ll b + 1 ^ ll a * pd (unit k) (Y a) x * (↑(ll b) * 1 ^ (ll b - 1))) * Y b x
    simp only [one_smul, one_pow] at this; rw [pd]; /-> this : 1 * pd (unit k) (Y a) x * 1 * Y b x + 1 * … x = (↑(ll a) * 1 * pd (unit k) (Y a) x * 1 + 1 * pd (unit k) (Y a) x * (↑(ll b) * 1)) * Y b x  ⊢ (fderiv ℝ … x) x = … -/ linarith
  have q (k) := solidAngle_by_parts ((dY_sm a (unit k)).mul (Y_sm b)) (unit k)
  --> q : ∀ (k : Fin 3), ∫ (ω : Space), pd (unit k) (fun x => pd (unit k) (Y a) x * Y b x) ω - inner ℝ (unit k) ω * (pd ω (fun x => pd (unit k) (Y a) x * Y b x) ω + 2 * (pd (unit k) (Y a) ω * Y b ω)) ∂solidAngle = 0
  simp only [p] at q; simp only [pd_mul (D _ _) (Y_d b _)] at q
  --> q : ∀ (k : Fin 3), ∫ (ω : Space), pd (unit k) (pd (unit k) (Y a)) ω * Y b ω + pd (unit k) (Y a) ω * pd (unit k) (Y b) ω - inner ℝ (unit k) ω * ((↑(ll a) + ↑(ll b) - 1) * (pd (unit k) (Y a) ω * Y b ω) + 2 * (pd (unit k) (Y a) ω * Y b ω)) ∂solidAngle = 0
  have c (k) : Continuous (pd (unit k) (pd (unit k) (Y a))) := ((dY_sm a _).continuous_fderiv (by simp)).clm_apply continuous_const
  refine ((Has.fs univ fun k _ => Has.mk (integrable_solidAngle (by have := c k; fun_prop)) (q k)).add ((Y_on ha hb).mul (ll a*(ll a+1)))).to (fun x => ?_) (by simp)
  --> x : Space
  --> ⊢ ∑ i, (pd (unit i) (pd (unit i) (Y a)) x * Y b x + pd (unit i) (Y a) x * pd (unit i) (Y b) x - inner ℝ (unit i) x * ((↑(ll a) + ↑(ll b) - 1) * (pd (unit i) (Y a) x * Y b x) + 2 * (pd (unit i) (Y a) x * Y b x))) + ↑(ll a) * (↑(ll a) + 1) * (Y a x * Y b x) = …
  have l : lap (Y a) x = 0 := lap_solidHarmonic ..
  have e := Y_eu ha x
  --> e : ∑ k, x.ofLp k * pd (unit k) (Y a) x = ↑(ll a) * Y a x
  have i (k) : inner ℝ (unit k) x = x k := by simp [unit, EuclideanSpace.inner_single_left]
  simp only [lap, Fin.sum_univ_three, i] at *
  --> l : pd (unit 0) (pd (unit 0) (Y a)) x + pd (unit 1) (pd (unit 1) (Y a)) x + pd (unit 2) (pd (unit 2) (Y a)) x = 0
  --> e : x.ofLp 0 * pd (unit 0) (Y a) x + x.ofLp 1 * pd (unit 1) (Y a) x + x.ofLp 2 * pd (unit 2) (Y a) x = ↑(ll a) * Y a x
  --> i : ∀ (k : Fin 3), True  ⊢ (long)
  linear_combination Y b x * l - (ll a+ll b+1) * Y b x * e
theorem Ulin (l) (f : ℕ → ℝ) (h : ∀ p < Uns, Uls p = l → ∑ k ∈ range 36, Uc0 p k * f k = 0) (p) (hp : p < Uns) (e : Uls p = l) : ∑ k ∈ range 36, UR p k * f k = 0 := by
  simp only [UR, div_mul_eq_mul_div, ← sum_div]; refine div_eq_zero_iff.2 (.inl ?_)
  --> ⊢ ∑ i ∈ range 36, UW p i * f i = 0
  induction' p using Nat.strong_induction_on with p ih
  --> ih : ∀ m < p, m < Uns → Uls m = l → ∑ i ∈ range 36, UW m i * f i = 0
  rw [lin_gs f (UW_eq p hp), h p hp e, sz, sub_zero]
  --> ⊢ ∀ i < p, (if Uls i = Uls p then ip (UW i) (Uc0 p) / Unn i else 0) * ∑ k ∈ range 36, UW i k * f k = 0
  intro q hq; split_ifs with k
  --> q : ℕ;  hq : q < p;  k : Uls q = Uls p
  --> ⊢ ip (UW q) (Uc0 p) / Unn q * ∑ k ∈ range 36, UW q k * f k = 0
  · rw [ih q hq (by omega) (by omega), mul_zero]
  --> q : ℕ;  hq : q < p;  k : ¬Uls q = Uls p  ⊢ 0 * ∑ k ∈ range 36, UW q k * f k = 0
  · simp
variable (O : OrbU.Facts) (H : Kin.Facts)
include O H
theorem Urep {a} (ha : a < UM) : ∃ n c, (∀ r, pv 36 (UR (Ush a)) r = r^ll (Uan a) * pv n c r) ∧ Uo a = fun x => pv n c (min ‖x‖ rb) * Y (Uan a) x := by
  obtain ⟨a1, a2, a3⟩ := O.2.2.1 a ha
  --> a1 : Ush a < Uns;  a2 : Uan a < 36;  a3 : ll (Uan a) = Uls (Ush a)
  have l := (ma_le _ a2).2
  --> l : ll (Uan a) ≤ 5
  have z (k) (hk : k < ll (Uan a)) : UR (Ush a) k = 0 := by
    have k3 : k < 36 := by omega
    simpa [k3] using Ulin _ (fun i => if i = k then 1 else 0) (fun p hp e => by simpa [k3] using (H.1 p hp).2.2 k (by omega)) _ a1 a3.symm
  have e (r) : pv 36 (UR (Ush a)) r = r^ll (Uan a) * pv (36-ll (Uan a)) (fun k => UR (Ush a) (ll (Uan a)+k)) r := by
    conv_lhs => rw [show 36 = ll (Uan a) + (36-ll (Uan a)) by omega]
    --> ⊢ pv (ll (Uan a) + (36 - ll (Uan a))) (UR (Ush a)) r = …
    rw [pv, sum_range_add, sz fun k hk => by rw [z k hk, zero_mul], zero_add, pv, mul_sum]; /-> ⊢ ∑ x ∈ range (36 - ll (Uan a)), UR (Ush a) (ll (Uan a) + x) * r ^ (ll (Uan a) + x) = ∑ i ∈ range (36 - ll (Uan a)), r ^ ll (Uan a) * (UR (Ush a) (ll (Uan a) + i) * r ^ i) -/ sring
  refine ⟨_, _, e, funext fun x => ?_⟩
  --> x : Space
  --> ⊢ Uo a x = pv (36 - ll (Uan a)) (fun k => UR (Ush a) (ll (Uan a) + k)) (min ‖x‖ rb) * Y (Uan a) x
  unfold Uo sf; split_ifs with h
  --> h : ‖x‖ < rb  ⊢ pv 36 (UR (Ush a)) ‖x‖ * Y (Uan a) (‖x‖⁻¹ • x) = …
  · rw [min_eq_left h.le, e]; /-> ⊢ ‖x‖ ^ ll (Uan a) * pv (36 - ll (Uan a)) … ‖x‖ * Y (Uan a) (‖x‖⁻¹ • x) = pv (36 - ll (Uan a)) (fun k => UR (Ush a) (ll (Uan a) + k)) ‖x‖ * Y (Uan a) x -/ exact timesHarmonic_pow_mul (mz_mem _ a2) _ x
  --> h : ¬‖x‖ < rb
  --> ⊢ 0 = pv (36 - ll (Uan a)) (fun k => UR (Ush a) (ll (Uan a) + k)) (min ‖x‖ rb) * Y (Uan a) x
  · have := (e rb).symm.trans (Ulin _ (rb^·) (fun p hp _ => (H.1 p hp).2.1) _ a1 rfl)
    --> this : rb ^ ll (Uan a) * pv (36 - ll (Uan a)) (fun k => UR (Ush a) (ll (Uan a) + k)) rb = 0
    rw [min_eq_right (not_lt.1 h), (mul_eq_zero.1 this).resolve_left (pow_pos rb0 _).ne', zero_mul]
theorem Utrial {a} (ha : a < UM) : Trial (Uo a) := by
  obtain ⟨n, c, -, e⟩ := Urep O H ha
  --> n : ℕ;  c : ℕ → ℝ;  e : Uo a = fun x => pv n c (min ‖x‖ rb) * Y (Uan a) x
  have t : Tempered (Uo a) := by rw [e]; unfold pv Y; /-> ⊢ Tempered fun x => (∑ k ∈ range n, c k * min ‖x‖ rb ^ k) * solidHarmonic (ll (Uan a)) (mz (Uan a)) x -/ fun_prop
  let b : ContDiffBump (0:Space) := ⟨rb, rb+1, rb0, by linarith⟩
  have := (Test.mk b.contDiff b.hasCompactSupport).trial.mul_tempered t
  --> this : Trial fun x => ↑b x * Uo a x
  refine (congrArg Trial (funext fun x => ?_)).mp this
  --> x : Space  ⊢ ↑b x * Uo a x = Uo a x
  by_cases h : ‖x‖ < rb
  --> h : ‖x‖ < rb
  · rw [b.one_of_mem_closedBall (by simpa using h.le), one_mul]
  --> h : ¬‖x‖ < rb
  · simp [Uo_z a h]
theorem Ugrad {a} (ha : a < UM) {r : ℝ} (h0 : 0 < r) (h1 : r < rb) {x : Space} (hx : ‖x‖ = 1) (k) :
    r * pd (unit k) (Uo a) (r • x) = (r * pv 35 (fun k => (k+1) * UR (Ush a) (k+1)) r - ll (Uan a) * pv 36 (UR (Ush a)) r) * x k * Y (Uan a) x + pv 36 (UR (Ush a)) r * pd (unit k) (Y (Uan a)) x := by
  obtain ⟨n, c, f, e⟩ := Urep O H ha
  --> n : ℕ;  c : ℕ → ℝ;  f : ∀ (r : ℝ), pv 36 (UR (Ush a)) r = r ^ ll (Uan a) * pv n c r
  --> e : Uo a = fun x => pv n c (min ‖x‖ rb) * Y (Uan a) x
  have a2 := (O.2.2.1 a ha).2.1
  --> a2 : Uan a < 36
  have N : ‖r • x‖ = r := by simp [norm_smul, hx, h0.le]
  have ne : r • x ≠ 0 := norm_pos_iff.1 (by linarith)
  have d (r) := ((pv_smooth n c (k := 1)).differentiable (by simp) r).hasDerivAt
  --> d : ∀ (r : ℝ), HasDerivAt (pv n c) (deriv (pv n c) r) r
  have dn : DifferentiableAt ℝ (fun y : Space => ‖y‖) (r • x) := differentiableAt_id.norm ℝ ne
  have d2 : HasDerivAt (fun s => pv n c (min s rb)) (deriv (pv n c) r) ‖r • x‖ := by
    rw [N]; /-> ⊢ HasDerivAt (fun s => pv n c (min s rb)) (deriv (pv n c) r) r -/ exact (d r).congr_of_eventuallyEq ((eventually_lt_nhds h1).mono fun s hs => by simp [hs.le])
  have pn := pd_norm k ne
  --> pn : pd (unit k) (fun y => ‖y - 0‖) (r • x) = ((r • x).ofLp k - WithLp.ofLp 0 k) / ‖r • x - 0‖
  simp only [sub_zero, N, PiLp.smul_apply, PiLp.zero_apply, smul_eq_mul, mul_div_cancel_left₀ _ h0.ne'] at pn
  --> pn : pd (unit k) (fun y => ‖y‖) (r • x) = x.ofLp k
  rw [e, pd_mul (f := fun y => pv n c (min ‖y‖ rb)) (d2.differentiableAt.comp _ dn) (Y_d _ _), pd_comp (f := fun y => ‖y‖) d2 dn, pn, N, min_eq_left h1.le, Y_h a2, f,
    (pv_der 35 _ r).unique (by rw [funext f]; /-> ⊢ HasDerivAt (fun x => x ^ ll (Uan a) * pv n c x) ?m.350 r -/ exact (hasDerivAt_pow _ r).fun_mul (d r))]
  --> ⊢ r * (deriv (pv n c) r * x.ofLp k * (r ^ ll (Uan a) * Y (Uan a) x) + pv n c r * pd (unit k) (Y (Uan a)) (r • x)) = (r * (↑(ll (Uan a)) * r ^ (ll (Uan a) - 1) * pv n c r + r ^ ll (Uan a) * deriv (pv n c) r) - ↑(ll (Uan a)) * (r ^ ll (Uan a) * pv n c r)) * x.ofLp k * Y (Uan a) x + r ^ ll (Uan a) * pv n c r * pd (unit k) (Y (Uan a)) x
  have p (l : ℕ) : l * r^l = r*(l*r^(l-1)) := by cases l <;> simp; /-> ⊢ (↑n✝ + 1) * r ^ (n✝ + 1) = r * ((↑n✝ + 1) * r ^ n✝) -/ ring
  linear_combination pv n c r * dY_h a2 r (unit k) x + pv n c r * x k * Y (Uan a) x * p (ll (Uan a))
theorem Uone {a b} (ha : a < UM) (hb : b < UM) : Has volume (fun x => ∑ k, pd (unit k) (Uo a) x * pd (unit k) (Uo b) x / 2 - 10 * (Uo a x * Uo b x * (1/‖x‖))) (hU a b) := by
  have ta := Utrial O H ha; have tb := Utrial O H hb
  --> ta : Trial (Uo a);  tb : Trial (Uo b)
  have a2 := (O.2.2.1 a ha).2.1; have b2 := (O.2.2.1 b hb).2.1
  --> a2 : Uan a < 36;  b2 : Uan b < 36
  have i : Integrable fun x => ∑ k, pd (unit k) (Uo a) x * pd (unit k) (Uo b) x / 2 - 10 * (Uo a x * Uo b x * (1/‖x‖)) := by fun_prop
  refine ⟨i, ?_⟩
  --> ⊢ ∫ (x : Space), … = hU a b
  have R := ((((hpv 2 35 35 (fun k => (k+1) * UR (Ush a) (k+1)) (fun k => (k+1) * UR (Ush b) (k+1))).add ((hpv 0 36 36 (UR (Ush a)) (UR (Ush b))).mul (ll (Uan a) * (ll (Uan a)+1)))).mul (1/2)).sub ((hpv 1 36 36 (UR (Ush a)) (UR (Ush b))).mul 10)).mul (if Uan a = Uan b then 1 else 0)
  rw [integral_radius_solidAngle i]
  --> ⊢ ∫ (r : ℝ) in Set.Ioi 0, r ^ 2 * ∫ (ω : Space), ∑ k, pd (unit k) (Uo a) (r • ω) * pd (unit k) (Uo b) (r • ω) / 2 - 10 * (Uo a (r • ω) * Uo b (r • ω) * (1 / ‖r • ω‖)) ∂solidAngle = hU a b
  refine Eq.trans (Eq.trans ?_ (cut rb fun _ _ => rfl)) (R.e.trans (by unfold hU kinr nucr; split_ifs <;> ring))
  --> ⊢ … = ∫ (r : ℝ) in Set.Ioi 0, if r < rb then (if Uan a = Uan b then 1 else 0) * (1 / 2 * (r ^ 2 * (pv 35 (fun k => (↑k + 1) * UR (Ush a) (k + 1)) r * pv 35 (fun k => (↑k + 1) * UR (Ush b) (k + 1)) r) + ↑(ll (Uan a)) * (↑(ll (Uan a)) + 1) * (r ^ 0 * (pv 36 (UR (Ush a)) r * pv 36 (UR (Ush b)) r))) - 10 * (r ^ 1 * (pv 36 (UR (Ush a)) r * pv 36 (UR (Ush b)) r))) else 0
  refine setIntegral_congr_ae measurableSet_Ioi ((volume.ae_ne rb).mono fun r ne (h0 : 0 < r) => ?_)
  --> r : ℝ;  ne : r ≠ rb;  h0 : 0 < r  ⊢ (long)
  have N {x : Space} (hx : ‖x‖ = 1) : ‖r • x‖ = r := by simp [norm_smul, hx, h0.le]
  rw [← integral_const_mul]
  --> ⊢ ∫ (a_1 : Space), r ^ 2 * (∑ k, pd (unit k) (Uo a) (r • a_1) * pd (unit k) (Uo b) (r • a_1) / 2 - 10 * (Uo a (r • a_1) * Uo b (r • a_1) * (1 / ‖r • a_1‖))) ∂solidAngle = …
  rcases ne.lt_or_gt with h | h
  --> h : r < rb
  · rw [if_pos h]
    refine Eq.trans (solidAngle_congr fun x hx => ?_) ((((Y_on a2 b2).mul (r^2 * pv 35 (fun k => (k+1) * UR (Ush a) (k+1)) r * pv 35 (fun k => (k+1) * UR (Ush b) (k+1)) r / 2 - 10*r*pv 36 (UR (Ush a)) r*pv 36 (UR (Ush b)) r)).add ((YY a2 b2).mul (pv 36 (UR (Ush a)) r*pv 36 (UR (Ush b)) r/2))).e.trans (by ring))
    --> x : Space;  hx : ‖x‖ = 1
    --> ⊢ r ^ 2 * (∑ k, pd (unit k) (Uo a) (r • x) * pd (unit k) (Uo b) (r • x) / 2 - 10 * (Uo a (r • x) * Uo b (r • x) * (1 / ‖r • x‖))) = (r ^ 2 * … * … / 2 - 10 * r * pv 36 (UR (Ush a)) r * pv 36 (UR (Ush b)) r) * (Y (Uan a) x * Y (Uan b) x) + pv 36 (UR (Ush a)) r * pv 36 (UR (Ush b)) r / 2 * (∑ k, pd (unit k) (Y (Uan a)) x * pd (unit k) (Y (Uan b)) x - ↑(ll (Uan a)) * ↑(ll (Uan b)) * (Y (Uan a) x * Y (Uan b) x))
    have A (k) := eq_div_of_mul_eq h0.ne' ((mul_comm _ _).trans (Ugrad O H ha h0 h hx k))
    --> A : ∀ (k : Fin 3), pd (unit k) (Uo a) (r • x) = ((r * pv 35 (fun k => (↑k + 1) * UR (Ush a) (k + 1)) r - ↑(ll (Uan a)) * pv 36 (UR (Ush a)) r) * x.ofLp k * Y (Uan a) x + pv 36 (UR (Ush a)) r * pd (unit k) (Y (Uan a)) x) / r
    have B (k) := eq_div_of_mul_eq h0.ne' ((mul_comm _ _).trans (Ugrad O H hb h0 h hx k))
    --> B : ∀ (k : Fin 3), pd (unit k) (Uo b) (r • x) = ((r * pv 35 (fun k => (↑k + 1) * UR (Ush b) (k + 1)) r - ↑(ll (Uan b)) * pv 36 (UR (Ush b)) r) * x.ofLp k * Y (Uan b) x + pv 36 (UR (Ush b)) r * pd (unit k) (Y (Uan b)) x) / r
    have ea := Y_eu a2 x; have eb := Y_eu b2 x
    --> ea : ∑ k, x.ofLp k * pd (unit k) (Y (Uan a)) x = ↑(ll (Uan a)) * Y (Uan a) x
    --> eb : ∑ k, x.ofLp k * pd (unit k) (Y (Uan b)) x = ↑(ll (Uan b)) * Y (Uan b) x
    have n : x 0^2+x 1^2+x 2^2 = 1 := by simpa [hx, Fin.sum_univ_three] using (EuclideanSpace.norm_sq_eq x).symm
    simp only [A, B]; simp only [Uo, sf, N hx, if_pos h, inv_smul_smul₀ h0.ne', Fin.sum_univ_three] at ea eb ⊢
    --> ea : x.ofLp 0 * pd (unit 0) (Y (Uan a)) x + x.ofLp 1 * pd (unit 1) (Y (Uan a)) x + x.ofLp 2 * pd (unit 2) (Y (Uan a)) x = ↑(ll (Uan a)) * Y (Uan a) x
    --> eb : x.ofLp 0 * pd (unit 0) (Y (Uan b)) x + x.ofLp 1 * pd (unit 1) (Y (Uan b)) x + x.ofLp 2 * pd (unit 2) (Y (Uan b)) x = ↑(ll (Uan b)) * Y (Uan b) x
    --> ⊢ (long)
    generalize pv 35 _ r = P; generalize pv 35 _ r = Q; generalize pv 36 _ r = S; generalize pv 36 _ r = T
    --> P Q S T : ℝ  ⊢ (long)
    field_simp
    linear_combination (r*P-ll (Uan a)*S)*(r*Q-ll (Uan b)*T)*Y (Uan a) x*Y (Uan b) x*n + (r*P-ll (Uan a)*S)*Y (Uan a) x*T*eb + (r*Q-ll (Uan b)*T)*Y (Uan b) x*S*ea
  --> h : rb < r
  · rw [if_neg h.not_gt, solidAngle_congr (g := fun _ => 0), integral_zero]
    --> ⊢ ∀ (ω : Space), ‖ω‖ = 1 → r ^ 2 * (∑ k, pd (unit k) (Uo a) (r • ω) * pd (unit k) (Uo b) (r • ω) / 2 - 10 * (Uo a (r • ω) * Uo b (r • ω) * (1 / ‖r • ω‖))) = 0
    intro x hx
    --> x : Space;  hx : ‖x‖ = 1
    --> ⊢ r ^ 2 * (∑ k, pd (unit k) (Uo a) (r • x) * pd (unit k) (Uo b) (r • x) / 2 - 10 * (Uo a (r • x) * Uo b (r • x) * (1 / ‖r • x‖))) = 0
    have : Uo a =ᶠ[nhds (r • x)] fun _ => 0 := (continuous_norm.continuousAt.eventually (eventually_gt_nhds (h.trans_eq (N hx).symm))).mono fun y hy => Uo_z a hy.not_gt
    --> this : Uo a =ᶠ[nhds (r • x)] fun x => 0
    simp [pd, this.fderiv_eq, this.eq_of_nhds]
end Ne13
end
end

-- Module Cid
def Cid.Facts : Prop :=
  ((10 : ℕ) ≤ Numerics.«mm») ∧
  (∀ «p» : ℕ, «p» < Numerics.«mm» → (∀ «q» : ℕ, «q» < Numerics.«mm» → (∀ «r» : ℕ, «r» < Numerics.«mm» → (∀ «s» : ℕ, «s» < Numerics.«mm» → (((Numerics.«amp» «p» «q» «r» «s») = (0 : ℝ)) ∨ ((((((Numerics.«chg» (0 : ℕ) «p») + (Numerics.«chg» (0 : ℕ) «q»)) + (Numerics.«chg» (0 : ℕ) «r»)) + (Numerics.«chg» (0 : ℕ) «s»)) = (4 : ℕ)) ∧ ((((((Numerics.«chg» (1 : ℕ) «p») + (Numerics.«chg» (1 : ℕ) «q»)) + (Numerics.«chg» (1 : ℕ) «r»)) + (Numerics.«chg» (1 : ℕ) «s»)) = (4 : ℕ)) ∧ (((Numerics.«amp» «q» «p» «r» «s») = (-(Numerics.«amp» «p» «q» «r» «s»))) ∧ (((Numerics.«amp» «p» «r» «q» «s») = (-(Numerics.«amp» «p» «q» «r» «s»))) ∧ ((Numerics.«amp» «p» «q» «s» «r») = (-(Numerics.«amp» «p» «q» «r» «s»)))))))))))) ∧
  ((0 : ℝ) < Numerics.«Nn») ∧
  True
section
noncomputable section
namespace Ne13
open QM Numerics Finset
set_option maxHeartbeats 200000
theorem tanti (H : Cid.Facts) {p q r s} (hp : p < mm) (hq : q < mm) (hr : r < mm) (hs : s < mm) :
    amp q p r s = -amp p q r s ∧ amp p r q s = -amp p q r s ∧ amp p q s r = -amp p q r s := by
  rcases H.2.1 p hp q hq r hr s hs with h | h
  swap; /-> h : chg 0 p + chg 0 q + chg 0 r + chg 0 s = 4 ∧ chg 1 p + chg 1 q + chg 1 r + chg 1 s = 4 ∧ amp q p r s = -amp p q r s ∧ amp p r q s = -amp p q r s ∧ amp p q s r = -amp p q r s -/ exact h.2.2
  --> h : amp p q r s = 0
  refine ⟨?_, ?_, ?_⟩
  --> ⊢ amp q p r s = -amp p q r s
  · rcases H.2.1 q hq p hp r hr s hs with k | ⟨-, -, k, -⟩ <;> linarith
  --> ⊢ amp p r q s = -amp p q r s
  · rcases H.2.1 p hp r hr q hq s hs with k | ⟨-, -, -, k, -⟩ <;> linarith
  --> ⊢ amp p q s r = -amp p q r s
  · rcases H.2.1 p hp q hq s hs r hr with k | ⟨-, -, -, -, k⟩ <;> linarith
theorem xx_eq (H : Cid.Facts) {p q r s} (hp : p < mm) (hq : q < mm) (hr : r < mm) (hs : s < mm) :
    ∑ v ∈ range mm, ∑ u ∈ range mm, amp p q v u * amp r s v u = 2 * xx p q r s := by
  have a (n) (h : n ≤ mm) : ∑ v ∈ range n, ∑ u ∈ range n, amp p q v u * amp r s v u = 2 * ∑ v ∈ range n, ∑ u ∈ range v, amp p q v u * amp r s v u := by
    induction n with
    --> h : 0 ≤ mm  ⊢ ∑ v ∈ range 0, ∑ u ∈ range 0, amp p q v u * amp r s v u = 2 * ∑ v ∈ range 0, …
    | zero => simp
    | succ n ih =>
      --> ih : n ≤ mm → ∑ v ∈ range n, ∑ u ∈ range n, amp p q v u * amp r s v u = 2 * ∑ v ∈ range n, ∑ u ∈ range v, amp p q v u * amp r s v u
      --> h : n + 1 ≤ mm
      --> ⊢ ∑ v ∈ range (n + 1), ∑ u ∈ range (n + 1), amp p q v u * amp r s v u = 2 * ∑ v ∈ range (n + 1), …
      simp only [sum_range_succ, sum_add_distrib, ih (by omega)]
      --> ⊢ 2 * ∑ v ∈ range n, … + ∑ u ∈ range n, amp p q n u * amp r s n u + (∑ x ∈ range n, amp p q x n * amp r s x n + amp p q n n * amp r s n n) = 2 * (∑ v ∈ range n, ∑ u ∈ range v, amp p q v u * amp r s v u + ∑ u ∈ range n, amp p q n u * amp r s n u)
      rw [sc (f := fun v => amp p q v n * amp r s v n) (g := fun v => amp p q n v * amp r s n v) fun v hv => by
        --> v : ℕ;  hv : v < n  ⊢ amp p q v n * amp r s v n = amp p q n v * amp r s n v
        rw [(tanti H hp hq h (show v < mm by omega)).2.2, (tanti H hr hs h (show v < mm by omega)).2.2]; /-> ⊢ -amp p q n v * -amp r s n v = amp p q n v * amp r s n v -/ ring]
      --> ⊢ … + (∑ i ∈ range n, amp p q n i * amp r s n i + amp p q n n * amp r s n n) = …
      rw [show amp p q n n = 0 by linarith [(tanti H hp hq h h).2.2]]; /-> ⊢ … + (… + 0 * amp r s n n) = … -/ ring
  have m := H.1
  --> m : 10 ≤ mm
  have c (p) : chg 0 p + chg 1 p = if p < 10 then 1 else 3 := by unfold chg; /-> ⊢ ((if p % 2 ≠ 0 then 1 else if p < 10 then 0 else 2) + if p % 2 ≠ 1 then 1 else if p < 10 then 0 else 2) = if p < 10 then 1 else 3 -/ split_ifs <;> omega
  have z (v u) (hv : v < mm) (hu : u < v) (h : ¬(v < (if p < 10 ∨ q < 10 then mm else 10) ∧ u < if p < 10 ∧ q < 10 then v else min v 10)) : amp p q v u * amp r s v u = 0 := by
    rcases H.2.1 p hp q hq v hv u (by omega) with k | ⟨k, l, -⟩
    --> k : amp p q v u = 0
    · simp [k]
    --> k : chg 0 p + chg 0 q + chg 0 v + chg 0 u = 4;  l : chg 1 p + chg 1 q + chg 1 v + chg 1 u = 4
    exfalso; have := c p; have := c q; have := c v; have := c u; clear c a H; /-> this✝² : chg 0 p + chg 1 p = if p < 10 then 1 else 3;  this✝¹ : chg 0 q + chg 1 q = if q < 10 then 1 else 3;  this✝ : chg 0 v + chg 1 v = if v < 10 then 1 else 3;  this : chg 0 u + chg 1 u = if u < 10 then 1 else 3  ⊢ False -/ grind
  rw [a mm le_rfl, xx]; refine congrArg _ (Eq.symm ((sc fun v hv => sum_subset (range_mono (by split_ifs <;> omega)) fun u a b => ?_).trans (sum_subset (range_mono (by split_ifs <;> omega)) fun v a b => sz fun u hu => ?_)))
  --> v : ℕ;  hv : v < if p < 10 ∨ q < 10 then mm else 10;  u : ℕ;  a : u ∈ range v
  --> b : u ∉ range (if p < 10 ∧ q < 10 then v else min v 10)  ⊢ amp p q v u * amp r s v u = 0
  all_goals rw [mem_range] at a b; apply z <;> first | omega | (split_ifs at hv <;> omega)
open CI
abbrev Op := Module.End ℝ CI.Vec
def Kk (d : ℕ → Op) (c : ℝ) (X : ℕ → Op) : Op := c • ∑ p ∈ range mm, d p * X p
def K1 (d) (p q r : ℕ) := Kk d 1 fun s => amp p q r s • 1
def K2 (d) (p q : ℕ) := Kk d (1/2) (K1 d p q)
def K3 (d) (p : ℕ) := Kk d (1/3) (K2 d p)
def K4 (d) := Kk d (1/4) (K3 d)
theorem Kk_ap (d c X v) : Kk d c X v = c • ∑ p ∈ range mm, d p (X p v) := by simp [Kk]
structure Car (M : ℕ) (b d : ℕ → Op) : Prop where
  bd : ∀ p q v, b p (d q v) = (if p = q then (1:ℝ) else 0) • v - d q (b p v)
  ad : ∀ p < mm, ∀ u v, dot M (d p u) v = dot M u (b p v)
theorem lowr (H : Cid.Facts) {M b d} (C : Car M b d) {v} (V : ∀ p < mm, b p v = 0) :
    (∀ p q r s, s < mm → b s (K1 d p q r v) = amp p q r s • v) ∧ (∀ p q r, p < mm → q < mm → r < mm → b r (K2 d p q v) = K1 d p q r v) ∧
    (∀ p q, p < mm → q < mm → b q (K3 d p v) = K2 d p q v) ∧ ∀ p, p < mm → b p (K4 d v) = K3 d p v := by
  have k (c X q) (hq : q < mm) : b q (Kk d c X v) = c • (X q v - ∑ p ∈ range mm, d p (b q (X p v))) := by simp [Kk_ap, C.bd, hq]
  have ng {c X Y} (h : ∀ p < mm, X p v = -Y p v) : Kk d c X v = -Kk d c Y v := by
    rw [Kk_ap, Kk_ap, ← smul_neg, ← sum_neg_distrib, sc fun p hp => by rw [h p hp, map_neg]]
  have st {c e : ℝ} {X Y q} (hq : q < mm) (h : X q = Kk d e Y) (n : c*(e+1) = e) (l : ∀ p < mm, b q (X p v) = -Y p v) : b q (Kk d c X v) = X q v := by
    rw [k _ _ _ hq, sc fun p hp => by rw [l p hp, map_neg], sum_neg_distrib, h, Kk_ap]
    --> ⊢ c • (e • ∑ p ∈ range mm, (d p) ((Y p) v) - -∑ x ∈ range mm, (d x) ((Y x) v)) = e • ∑ p ∈ range mm, (d p) ((Y p) v)
    conv_rhs => rw [← n]
    --> ⊢ … = (c * (e + 1)) • ∑ p ∈ range mm, (d p) ((Y p) v)
    module
  have k1 (p q r s) (hs : s < mm) : b s (K1 d p q r v) = amp p q r s • v := by rw [K1, k _ _ _ hs]; /-> ⊢ 1 • ((amp p q r s • 1) v - ∑ p_1 ∈ range mm, (d p_1) ((b s) ((amp p q r p_1 • 1) v))) = amp p q r s • v -/ simp [V s hs]
  have k2 (p q r) (hp : p < mm) (hq : q < mm) (hr : r < mm) : b r (K2 d p q v) = K1 d p q r v :=
    st hr rfl (by norm_num) fun s hs => by rw [k1 _ _ _ _ hr, (tanti H hp hq hr hs).2.2]; /-> p q r : ℕ;  hp : p < mm;  hq : q < mm;  hr : r < mm;  s : ℕ;  hs : s < mm  ⊢ -amp p q r s • v = -(amp p q r s • 1) v -/ simp
  have k3 (p q) (hp : p < mm) (hq : q < mm) : b q (K3 d p v) = K2 d p q v :=
    st hq rfl (by norm_num) fun r hr => by rw [k2 _ _ _ hp hr hq]; /-> p q : ℕ;  hp : p < mm;  hq : q < mm;  r : ℕ;  hr : r < mm  ⊢ (K1 d p r q) v = -(K1 d p q r) v -/ exact ng fun s hs => by rw [(tanti H hp hq hr hs).2.1]; /-> s : ℕ;  hs : s < mm  ⊢ (-amp p q r s • 1) v = -(amp p q r s • 1) v -/ simp
  exact ⟨k1, k2, k3, fun p hp => st hp rfl (by norm_num) fun q hq => by
    --> p : ℕ;  hp : p < mm;  q : ℕ;  hq : q < mm  ⊢ (b p) ((K3 d q) v) = -(K2 d p q) v
    rw [k3 _ _ hq hp]; /-> ⊢ (K2 d q p) v = -(K2 d p q) v -/ exact ng fun r hr => ng fun s hs => by rw [(tanti H hp hq hr hs).1]; /-> r : ℕ;  hr : r < mm;  s : ℕ;  hs : s < mm  ⊢ (-amp p q r s • 1) v = -(amp p q r s • 1) v -/ simp⟩
theorem wick (H : Cid.Facts) {M b d} (C : Car M b d) {u v} (U : ∀ p < mm, b p u = 0) (V : ∀ p < mm, b p v = 0)
    (a : ℕ → Op) (ha : ∀ p < mm, a p = if p < 10 then d p else b p) :
    dot M (u + K4 d u) (v + K4 d v) = Nn * dot M u v ∧ ∀ p < mm, ∀ q < mm, dot M (a p (u + K4 d u)) (a q (v + K4 d v)) = ga p q * dot M u v ∧
    ∀ r < mm, ∀ s < mm, dot M (a r (a p (u + K4 d u))) (a s (a q (v + K4 d v))) = Ga p q r s * dot M u v := by
  have i (c X u w) : dot M (Kk d c X u) w = c * ∑ p ∈ range mm, dot M (X p u) (b p w) := by
    simp only [Kk_ap, map_smul, map_sum, LinearMap.smul_apply, LinearMap.sum_apply, smul_eq_mul]; /-> ⊢ c * ∑ d_1 ∈ range mm, ((dot M) ((d d_1) ((X d_1) u))) w = c * ∑ p ∈ range mm, ((dot M) ((X p) u)) ((b p) w) -/ rw [sc fun p hp => C.ad p hp _ _]
  have z {c X u w} (h : ∀ p < mm, dot M (X p u) (b p w) = 0) : dot M (Kk d c X u) w = 0 := by rw [i, sz h, mul_zero]
  have z0 {c X u w} (h : ∀ p < mm, b p w = 0) : dot M (Kk d c X u) w = 0 := z fun p hp => by simp [h p hp]
  have off {u v} (U : ∀ p < mm, b p u = 0) (V : ∀ p < mm, b p v = 0) :
      dot M (u + K4 d u) v = dot M u v ∧ (∀ p q r s, dot M (K3 d p u) (K1 d q r s v) = 0) ∧ ∀ p q, p < mm → q < mm → dot M (u + K4 d u) (K2 d p q v) = 0 := by
    obtain ⟨v1, v2, -⟩ := lowr H C V
    --> v1 : ∀ (p q r s : ℕ), s < mm → (b s) ((K1 d p q r) v) = amp p q r s • v
    --> v2 : ∀ (p q r : ℕ), p < mm → q < mm → r < mm → (b r) ((K2 d p q) v) = (K1 d p q r) v
    have a (p q r s) : dot M (K3 d p u) (K1 d q r s v) = 0 := z fun t ht => by rw [v1 _ _ _ _ ht, map_smul, K2, z0 V, smul_zero]
    refine ⟨by simp [K4, z0 V], a, fun p q hp hq => ?_⟩
    --> p q : ℕ;  hp : p < mm;  hq : q < mm
    rw [map_add, LinearMap.add_apply, dot_comm u, K4, z (X := K3 d) fun r hr => by rw [v2 _ _ _ hp hq hr, a], K2, z0 U, add_zero]
  obtain ⟨v1, v2, v3, v4⟩ := lowr H C V
  --> v1 : ∀ (p q r s : ℕ), s < mm → (b s) ((K1 d p q r) v) = amp p q r s • v
  --> v2 : ∀ (p q r : ℕ), p < mm → q < mm → r < mm → (b r) ((K2 d p q) v) = (K1 d p q r) v
  --> v3 : ∀ (p q : ℕ), p < mm → q < mm → (b q) ((K3 d p) v) = (K2 d p q) v
  --> v4 : ∀ p < mm, (b p) ((K4 d) v) = (K3 d p) v
  obtain ⟨u1, u2, u3, u4⟩ := lowr H C U
  --> u1 : ∀ (p q r s : ℕ), s < mm → (b s) ((K1 d p q r) u) = amp p q r s • u
  --> u2 : ∀ (p q r : ℕ), p < mm → q < mm → r < mm → (b r) ((K2 d p q) u) = (K1 d p q r) u
  --> u3 : ∀ (p q : ℕ), p < mm → q < mm → (b q) ((K3 d p) u) = (K2 d p q) u
  --> u4 : ∀ p < mm, (b p) ((K4 d) u) = (K3 d p) u
  have d2 (p q r s) (hp : p < mm) (hq : q < mm) (hr : r < mm) (hs : s < mm) : dot M (K2 d p q u) (K2 d r s v) = xx p q r s * dot M u v := by
    rw [K2, i, sc (g := fun k => (∑ l ∈ range mm, amp p q k l * amp r s k l) * dot M u v), ← sum_mul, xx_eq H hp hq hr hs]; /-> ⊢ 1 / 2 * (2 * xx p q r s * ((dot M) u) v) = xx p q r s * ((dot M) u) v -/ ring
    --> ⊢ ∀ i < mm, ((dot M) ((K1 d p q i) u)) ((b i) ((K2 d r s) v)) = (∑ l ∈ range mm, amp p q i l * amp r s i l) * ((dot M) u) v
    intro k hk; rw [v2 _ _ _ hr hs hk, K1, i, one_mul, sum_mul]
    --> k : ℕ;  hk : k < mm
    --> ⊢ ∑ p_1 ∈ range mm, ((dot M) ((amp p q k p_1 • 1) u)) ((b p_1) ((K1 d r s k) v)) = ∑ i ∈ range mm, amp p q k i * amp r s k i * ((dot M) u) v
    exact sc fun l hl => by rw [v1 _ _ _ _ hl]; simp; /-> l : ℕ;  hl : l < mm  ⊢ amp r s k l * (amp p q k l * ((dot M) u) v) = amp p q k l * amp r s k l * ((dot M) u) v -/ ring
  have d3 (p q) (hp : p < mm) (hq : q < mm) : dot M (K3 d p u) (K3 d q v) = xn p q * dot M u v := by
    rw [K3, i, sc (g := fun r => xx p r q r * dot M u v) fun r hr => by rw [v3 _ _ hq hr, d2 _ _ _ _ hp hr hq hr], ← sum_mul, xn]; /-> ⊢ 1 / 3 * ((∑ i ∈ range mm, xx p i q i) * ((dot M) u) v) = (∑ r ∈ range mm, xx p r q r) / 3 * ((dot M) u) v -/ ring
  have v5 (p) (hp : p < mm) : b p (v + K4 d v) = K3 d p v := by simp [V p hp, v4 p hp]
  have u5 (p) (hp : p < mm) : b p (u + K4 d u) = K3 d p u := by simp [U p hp, u4 p hp]
  obtain ⟨o1, o2, o3⟩ := off U V
  --> o1 : ((dot M) (u + (K4 d) u)) v = ((dot M) u) v
  --> o2 : ∀ (p q r s : ℕ), ((dot M) ((K3 d p) u)) ((K1 d q r s) v) = 0
  --> o3 : ∀ (p q : ℕ), p < mm → q < mm → ((dot M) (u + (K4 d) u)) ((K2 d p q) v) = 0
  obtain ⟨o4, o5, o6⟩ := off V U
  --> o4 : ((dot M) (v + (K4 d) v)) u = ((dot M) v) u
  --> o5 : ∀ (p q r s : ℕ), ((dot M) ((K3 d p) v)) ((K1 d q r s) u) = 0
  --> o6 : ∀ (p q : ℕ), p < mm → q < mm → ((dot M) (v + (K4 d) v)) ((K2 d p q) u) = 0
  simp only [dot_comm (v + _), dot_comm (K3 d _ v), dot_comm v] at o4 o5 o6
  --> o4 : ((dot M) u) (v + (K4 d) v) = ((dot M) u) v
  --> o5 : ∀ (p q r s : ℕ), ((dot M) ((K1 d q r s) u)) ((K3 d p) v) = 0
  --> o6 : ∀ (p q : ℕ), p < mm → q < mm → ((dot M) ((K2 d p q) u)) (v + (K4 d) v) = 0
  have i4 (w) : dot M (K4 d u) w = _ := i (1/4) (K3 d) u w
  --> i4 : ∀ (w : Vec), ((dot M) ((K4 d) u)) w = 1 / 4 * ∑ p ∈ range mm, ((dot M) ((K3 d p) u)) ((b p) w)
  have d4 : dot M (u + K4 d u) (v + K4 d v) = Nn * dot M u v := by
    rw [map_add (dot M), LinearMap.add_apply, o4, i4, sc (g := fun p => xn p p * dot M u v) fun p hp => by rw [v5 _ hp, d3 _ _ hp hp], ← sum_mul, Nn]; /-> ⊢ ((dot M) u) v + 1 / 4 * ((∑ i ∈ range mm, xn i i) * ((dot M) u) v) = (1 + (∑ p ∈ range mm, xn p p) / 4) * ((dot M) u) v -/ ring
  generalize u + K4 d u = x at u5 o1 o3 d4 ⊢; generalize v + K4 d v = y at v5 o4 o6 d4 ⊢
  --> x : Vec;  u5 : ∀ p < mm, (b p) x = (K3 d p) u;  o1 : ((dot M) x) v = ((dot M) u) v
  --> o3 : ∀ (p q : ℕ), p < mm → q < mm → ((dot M) x) ((K2 d p q) v) = 0;  y : Vec
  --> v5 : ∀ p < mm, (b p) y = (K3 d p) v;  o4 : ((dot M) u) y = ((dot M) u) v
  --> o6 : ∀ (p q : ℕ), p < mm → q < mm → ((dot M) ((K2 d p q) u)) y = 0
  --> d4 : ((dot M) x) y = Nn * ((dot M) u) v
  --> ⊢ ((dot M) x) y = Nn * ((dot M) u) v ∧ ∀ p < mm, ∀ q < mm, ((dot M) ((a p) x)) ((a q) y) = ga p q * ((dot M) u) v ∧ ∀ r < mm, ∀ s < mm, ((dot M) ((a r) ((a p) x))) ((a s) ((a q) y)) = Ga p q r s * ((dot M) u) v
  have ad' (p) (hp : p < mm) (u v) : dot M u (d p v) = dot M (b p u) v := by rw [dot_comm, C.ad p hp, dot_comm]
  have e1 (p q) : dO p q = if p < 10 then (if q < 10 then (if p = q then 1 else 0) else 0) else 0 := by clear * -; unfold dO; push_cast; /-> ⊢ (if p = q ∧ p < 10 then 1 else 0) = if p < 10 then if q < 10 then if p = q then 1 else 0 else 0 else 0 -/ grind
  have e2 (p q : ℕ) (h : p < 10) (k : ¬ q < 10) : (p = q) = False := by clear * - h k; grind
  have e3 (p q : ℕ) (h : p < 10) (k : ¬ q < 10) : (q = p) = False := by clear * - h k; grind
  refine ⟨d4, fun p hp q hq => ⟨?_, fun r hr s hs => ?_⟩⟩
  --> p : ℕ;  hp : p < mm;  q : ℕ;  hq : q < mm  ⊢ ((dot M) ((a p) x)) ((a q) y) = ga p q * ((dot M) u) v
  all_goals simp only [Ga, ga, rh, lam, e1]; simp (disch := with_reducible assumption) only [ha]
  --> ⊢ ((dot M) ((if p < 10 then d p else b p) x)) ((if q < 10 then d q else b q) y) = ((Nn * if p < 10 then if q < 10 then if p = q then 1 else 0 else 0 else 0) + if p < 10 then if q < 10 then -xn q p else 0 else if q < 10 then 0 else xn p q) * ((dot M) u) v
  all_goals by_cases h1 : p < 10 <;> by_cases h2 : q < 10 <;> simp only [h1, h2, if_true, if_false]
  all_goals try by_cases h3 : r < 10 <;> by_cases h4 : s < 10 <;> simp only [h3, h4, if_true, if_false]
  --> h1 : p < 10;  h2 : q < 10
  --> ⊢ ((dot M) ((d p) x)) ((d q) y) = ((Nn * if p = q then 1 else 0) + -xn q p) * ((dot M) u) v
  all_goals simp (disch := with_reducible assumption) only [C.ad, ad', C.bd, map_sub, map_smul, LinearMap.sub_apply, LinearMap.smul_apply, smul_eq_mul, u1, u2, u3, u5, v1, v2, v3, v5, d2, d3, d4, o1, o2, o3, o4, o5, o6]
  all_goals try simp (disch := with_reducible assumption) only [e2, e3, if_false]
  all_goals try simp only [eq_comm (a := q) (b := p)]
  all_goals try simp only [eq_comm (a := s) (b := p), eq_comm (a := s) (b := r), eq_comm (a := q) (b := r)]
  --> ⊢ (if p = q then 1 else 0) * (Nn * ((dot M) u) v) - xn q p * ((dot M) u) v = …
  all_goals ring1
end Ne13
end
end

-- Module Pot
def Pot.Facts : Prop :=
  ((∑ «a» ∈ Finset.range Numerics.«UM», (∑ «b» ∈ Finset.range Numerics.«UM», (|((Numerics.«gS» «a» «b») - (Numerics.«gZ» «a» «b»))|))) ≤ (0.0000000001 : ℝ)) ∧
  ((|((∑ «a» ∈ Finset.range Numerics.«UM», (Numerics.«gZ» «a» «a»)) - (10 : ℝ))|) ≤ (0.0000000001 : ℝ)) ∧
  ((∑ «a» ∈ Finset.range Numerics.«UM», (∑ «b» ∈ Finset.range Numerics.«UM», (|(Numerics.«gS» «a» «b»)|))) ≤ (20 : ℝ)) ∧
  True
section
noncomputable section
namespace Ne13
open QM Numerics Finset
set_option maxHeartbeats 300000
theorem addY {l} (h : l < 5) {x : Space} (hx : ‖x‖ = 1) : ∑ m ∈ range (2*l+1), Y (l*l+m) x^2 = (2*l+1)/(4*Real.pi) := by
  have n : x 0^2+x 1^2+x 2^2 = 1 := by simpa [hx, Fin.sum_univ_three] using (EuclideanSpace.norm_sq_eq x).symm
  have := Real.pi_pos
  --> this : 0 < Real.pi
  have n2 : x 0^2 = 1 - x 1^2 - x 2^2 := by linarith
  have n4 := pow_mul (x 0) 2 2; have n6 := pow_mul (x 0) 2 3; have n8 := pow_mul (x 0) 2 4
  --> n4 : x.ofLp 0 ^ (2 * 2) = (x.ofLp 0 ^ 2) ^ 2;  n6 : x.ofLp 0 ^ (2 * 3) = (x.ofLp 0 ^ 2) ^ 3
  --> n8 : x.ofLp 0 ^ (2 * 4) = (x.ofLp 0 ^ 2) ^ 4
  simp only [Nat.reduceMul] at n4 n6 n8
  --> n4 : x.ofLp 0 ^ 4 = (x.ofLp 0 ^ 2) ^ 2;  n6 : x.ofLp 0 ^ 6 = (x.ofLp 0 ^ 2) ^ 3
  --> n8 : x.ofLp 0 ^ 8 = (x.ofLp 0 ^ 2) ^ 4
  simp only [Y, solidHarmonic, mul_pow (√_), hx]
  rw [sc fun m _ => by rw [Real.sq_sqrt (by positivity)]]
  interval_cases l <;> norm_num [sum_range_succ, prod_range_succ, mz, ctr, ll, legendreFactor, Nat.factorial, pow_succ] <;> field_simp <;> ring_nf <;> simp only [n8, n6, n4, n2] <;> ring
def den (c : ℕ → ℕ → ℝ) (x : Space) : ℝ := ∑ a ∈ range UM, ∑ b ∈ range UM, c a b * (Uo a x * Uo b x)
@[fun_prop] theorem den_r (c) : Rapid (den c) := by unfold den; /-> ⊢ Rapid fun x => ∑ a ∈ range UM, ∑ b ∈ range UM, c a b * (Uo a x * Uo b x) -/ fun_prop
variable (O : OrbU.Facts) (K : Kin.Facts) (H : Pot.Facts)
include O
theorem Uhas {a b} (ha : a < UM) (hb : b < UM) : Has volume (fun x => Uo a x * Uo b x) (if a = b then 1 else 0) := ⟨by fun_prop, Uon O ha hb⟩
theorem den_b {c} {f : Space → ℝ} {B v : ℝ} (h : Has volume (fun x => den c x * f x) v) (b : ∀ x, ‖x‖ < rb → |f x| ≤ B) : |v| ≤ B * ∑ a ∈ range UM, ∑ b ∈ range UM, |c a b| := by
  rw [← h.e]
  --> ⊢ |∫ (x : Space), den c x * f x| ≤ B * ∑ a ∈ range UM, ∑ b ∈ range UM, |c a b|
  refine abs_integral_le_integral_abs.trans (((Has.of h.i.abs).le ((Has.sum UM fun a ha => Has.sum UM fun b hb => (((Uhas O ha ha).add (Uhas O hb hb)).mul (1/2)).mul |c a b|).mul B) (.of_forall fun x => ?_)).trans_eq (by norm_num))
  --> x : Space
  --> ⊢ |den c x * f x| ≤ B * ∑ i ∈ range UM, ∑ i_1 ∈ range UM, |c i i_1| * (1 / 2 * (Uo i x * Uo i x + Uo i_1 x * Uo i_1 x))
  by_cases l : ‖x‖ < rb
  swap; /-> l : ¬‖x‖ < rb -/ simp [den, Uo_z _ l]
  --> l : ‖x‖ < rb
  rw [abs_mul, mul_comm]
  --> ⊢ |f x| * |den c x| ≤ …
  refine mul_le_mul (b x l) ((abs_sum_le_sum_abs _ _).trans (sl fun a _ => (abs_sum_le_sum_abs _ _).trans (sl fun b _ => ?_))) (abs_nonneg _) ((abs_nonneg _).trans (b x l))
  --> a : ℕ;  x✝¹ : a < UM;  b : ℕ;  x✝ : b < UM
  --> ⊢ |c a b * (Uo a x * Uo b x)| ≤ |c a b| * (1 / 2 * (Uo a x * Uo a x + Uo b x * Uo b x))
  rw [abs_mul]; gcongr; rw [abs_le]; /-> ⊢ -… ≤ Uo a x * Uo b x ∧ Uo a x * Uo b x ≤ 1 / 2 * (Uo a x * Uo a x + Uo b x * Uo b x) -/ constructor <;> linarith [sq_nonneg (Uo a x - Uo b x), sq_nonneg (Uo a x + Uo b x)]
include K
theorem den_s : ∃ F : ℝ → ℝ, Measurable F ∧ (∀ r, ¬ r < rb → F r = 0) ∧ ∀ x : Space, x ≠ 0 → den gZ x = F ‖x‖ := by
  refine ⟨fun r => if r < rb then ∑ p ∈ range Uns, ∑ q ∈ range Uns, (if Uls q = Uls p then 1 else 0) * gS (Uoff p) (Uoff q) * pv 36 (UR p) r * pv 36 (UR q) r * ((2*Uls p+1)/(4*Real.pi)) else 0,
    .ite measurableSet_Iio (Continuous.measurable (by fun_prop)) measurable_const, fun r h => if_neg h, fun x hx => ?_⟩
  --> x : Space;  hx : x ≠ 0
  --> ⊢ den gZ x = (fun r => if r < rb then ∑ p ∈ range Uns, ∑ q ∈ range Uns, (if Uls q = Uls p then 1 else 0) * gS (Uoff p) (Uoff q) * pv 36 (UR p) r * pv 36 (UR q) r * ((2 * ↑(Uls p) + 1) / (4 * Real.pi)) else 0) ‖x‖
  dsimp only; split_ifs with l
  swap; /-> l : ¬‖x‖ < rb  ⊢ den gZ x = 0 -/ simp [den, Uo_z _ l]
  --> l : ‖x‖ < rb
  --> ⊢ den gZ x = ∑ p ∈ range Uns, ∑ q ∈ range Uns, … * pv 36 (UR p) ‖x‖ * pv 36 (UR q) ‖x‖ * …
  simp only [den, Uflat O]; refine sc fun p hp => ?_
  --> p : ℕ;  hp : p < Uns
  --> ⊢ ∑ m ∈ range (2 * Uls p + 1), ∑ p_1 ∈ range Uns, ∑ m_1 ∈ range (2 * Uls p_1 + 1), gZ (Uoff p + m) (Uoff p_1 + m_1) * (Uo (Uoff p + m) x * Uo (Uoff p_1 + m_1) x) = …
  rw [sum_comm]; refine sc fun q hq => ?_
  --> q : ℕ;  hq : q < Uns
  --> ⊢ ∑ x_1 ∈ range (2 * Uls p + 1), ∑ m ∈ range (2 * Uls q + 1), gZ (Uoff p + x_1) (Uoff q + m) * (Uo (Uoff p + x_1) x * Uo (Uoff q + m) x) = …
  rw [← addY (K.1 p hp).1 (x := ‖x‖⁻¹ • x) (by simp [norm_smul, hx]), mul_sum]; refine sc fun m hm => ?_
  --> m : ℕ;  hm : m < 2 * Uls p + 1
  --> ⊢ ∑ m_1 ∈ range (2 * Uls q + 1), gZ (Uoff p + m) (Uoff q + m_1) * (Uo (Uoff p + m) x * Uo (Uoff q + m_1) x) = … * Y (Uls p * Uls p + m) (‖x‖⁻¹ • x) ^ 2
  obtain ⟨a0, -, a1, a2⟩ := O.2.1 p hp m hm
  --> a0 : Uls p < 6;  a1 : Ush (Uoff p + m) = p;  a2 : Uan (Uoff p + m) = Uls p * Uls p + m
  have L : ∀ l < 6, ∀ m < 2*l+1, ll (l*l+m) = l := by decide
  split_ifs with e
  --> e : Uls q = Uls p  ⊢ … = 1 * gS (Uoff p) (Uoff q) * pv 36 (UR p) ‖x‖ * pv 36 (UR q) ‖x‖ * …
  · obtain ⟨-, -, b1, b2⟩ := O.2.1 q hq m (by omega)
    --> b1 : Ush (Uoff q + m) = q;  b2 : Uan (Uoff q + m) = Uls q * Uls q + m
    rw [s1 m (by omega)]
    --> ⊢ gZ (Uoff p + m) (Uoff q + m) * (Uo (Uoff p + m) x * Uo (Uoff q + m) x) = …
    · simp [gZ, Uo, sf, l, a1, a2, b1, b2, e]; /-> ⊢ gS (Uoff p) (Uoff q) * (pv 36 (UR p) ‖x‖ * Y (Uls p * Uls p + m) (‖x‖⁻¹ • x) * (pv 36 (UR q) ‖x‖ * Y (Uls p * Uls p + m) (‖x‖⁻¹ • x))) = gS (Uoff p) (Uoff q) * pv 36 (UR p) ‖x‖ * pv 36 (UR q) ‖x‖ * … -/ ring
    --> ⊢ ∀ i < 2 * Uls q + 1, i ≠ m → gZ (Uoff p + m) (Uoff q + i) * (Uo (Uoff p + m) x * Uo (Uoff q + i) x) = 0
    intro k hk ne; /-> k : ℕ;  hk : k < 2 * Uls q + 1;  ne : k ≠ m  ⊢ gZ (Uoff p + m) (Uoff q + k) * (Uo (Uoff p + m) x * Uo (Uoff q + k) x) = 0 -/ simp [gZ, a2, (O.2.1 q hq k hk).2.2.2, e, ne.symm]
  --> e : ¬Uls q = Uls p  ⊢ … = 0 * gS (Uoff p) (Uoff q) * pv 36 (UR p) ‖x‖ * pv 36 (UR q) ‖x‖ * …
  · simp only [zero_mul]; refine sz fun k hk => ?_
    --> k : ℕ;  hk : k < 2 * Uls q + 1
    --> ⊢ gZ (Uoff p + m) (Uoff q + k) * (Uo (Uoff p + m) x * Uo (Uoff q + k) x) = 0
    obtain ⟨b0, -, b1, b2⟩ := O.2.1 q hq k hk
    --> b0 : Uls q < 6;  b1 : Ush (Uoff q + k) = q;  b2 : Uan (Uoff q + k) = Uls q * Uls q + k
    rw [gZ, if_neg, zero_mul]
    --> ⊢ ¬Uan (Uoff p + m) = Uan (Uoff q + k)
    rw [a2, b2]; intro h; apply e; /-> h : Uls p * Uls p + m = Uls q * Uls q + k  ⊢ Uls q = Uls p -/ rw [← L _ b0 k hk, ← h, L _ a0 m hm]
include H
theorem newt {y : Space} (h : rb + 1/1000 ≤ ‖y‖) : |(∫ x, den gS x / ‖x-y‖) - 10/‖y‖| ≤ 2/10^7 := by
  obtain ⟨F, m, z, e⟩ := den_s O K
  --> F : ℝ → ℝ;  m : Measurable F;  z : ∀ (r : ℝ), ¬r < rb → F r = 0
  --> e : ∀ (x : Space), x ≠ 0 → den gZ x = F ‖x‖
  have I (c) : Has volume (fun x => den c x / ‖x-y‖) _ := .of (by fun_prop)
  --> I : ∀ (c : ℕ → ℕ → ℝ), Has volume (fun x => den c x / ‖x - y‖) (∫ (x : Space), den c x / ‖x - y‖)
  have q : Has volume (fun x : Space => F ‖x-0‖) (∑ a ∈ range UM, gZ a a) := (Has.sum UM fun a ha => Has.sum UM fun b hb => (Uhas O ha hb).mul (gZ a b)).ae
    ((volume.ae_ne 0).mono fun x hx => by rw [sub_zero]; exact e x hx) (sc fun a ha => by simp [ha])
  have j := (I gZ).ae (g := fun x => F ‖x-0‖ / ‖x-y‖) ((volume.ae_ne 0).mono fun x hx => by rw [sub_zero, e x hx]) rfl
  --> j : Has volume (fun x => F ‖x - 0‖ / ‖x - y‖) (∫ (x : Space), den gZ x / ‖x - y‖)
  have n : ∫ x, den gZ x / ‖x-y‖ = (∑ a ∈ range UM, gZ a a) / ‖y‖ := by
    rw [← j.e, newton_shells m 0 y j.i, ← q.e, (Transforms.radial 0 F m).integral, ← integral_div]
    --> ⊢ ∫ (r : ℝ) in Set.Ioi 0, 4 * Real.pi * r ^ 2 * F r / max r ‖y - 0‖ = ∫ (a : ℝ) in Set.Ioi 0, 4 * Real.pi * a ^ 2 * F a / ‖y‖
    congr 1; ext r; by_cases l : r < rb
    --> r : ℝ;  l : r < rb  ⊢ 4 * Real.pi * r ^ 2 * F r / max r ‖y - 0‖ = 4 * Real.pi * r ^ 2 * F r / ‖y‖
    · rw [sub_zero, max_eq_right (by linarith)]
    --> r : ℝ;  l : ¬r < rb  ⊢ 4 * Real.pi * r ^ 2 * F r / max r ‖y - 0‖ = 4 * Real.pi * r ^ 2 * F r / ‖y‖
    · simp [z r l]
  have b := den_b O (c := fun a b => gS a b - gZ a b) (f := fun x => 1/‖x-y‖) (B := 1000) (((I gS).sub (I gZ)).to (fun x => by simp only [den, sub_mul, sum_sub_distrib]; ring) rfl) fun x hx => by
    --> x : Space;  hx : ‖x‖ < rb  ⊢ |1 / ‖x - y‖| ≤ 1000
    have := norm_sub_norm_le y x
    --> this : ‖y‖ - ‖x‖ ≤ ‖y - x‖
    rw [abs_of_nonneg (by positivity), norm_sub_rev, div_le_iff₀] <;> linarith
  --> b : |(∫ (x : Space), den gS x / ‖x - y‖) - ∫ (x : Space), den gZ x / ‖x - y‖| ≤ 1000 * ∑ a ∈ range UM, ∑ b ∈ range UM, |gS a b - gZ a b|
  have c : |(∑ a ∈ range UM, gZ a a) / ‖y‖ - 10/‖y‖| ≤ 0.0000000001 := by
    rw [← sub_div, abs_div, abs_norm]; /-> ⊢ |∑ a ∈ range UM, gZ a a - 10| / ‖y‖ ≤ 1e-10 -/ exact (div_le_self (abs_nonneg _) (by linarith [rbv])).trans H.2.1
  rw [n] at b; rw [abs_le] at *; /-> b : -(1000 * …) ≤ (∫ (x : Space), den gS x / ‖x - y‖) - (∑ a ∈ range UM, gZ a a) / ‖y‖ ∧ (∫ (x : Space), den gS x / ‖x - y‖) - (∑ a ∈ range UM, gZ a a) / ‖y‖ ≤ 1000 * ∑ a ∈ range UM, ∑ b ∈ range UM, |gS a b - gZ a b|;  c : -1e-10 ≤ (∑ a ∈ range UM, gZ a a) / ‖y‖ - 10 / ‖y‖ ∧ (∑ a ∈ range UM, gZ a a) / ‖y‖ - 10 / ‖y‖ ≤ 1e-10  ⊢ -(2 / 10 ^ 7) ≤ … ∧ (∫ (x : Space), den gS x / ‖x - y‖) - 10 / ‖y‖ ≤ 2 / 10 ^ 7 -/ constructor <;> linarith [H.1]
end Ne13
end
end

-- Module Prod13
section
noncomputable section
namespace Ne13
open QM Numerics Finset
set_option maxHeartbeats 300000
open CI
def bq (A p : ℕ) : Op := if p < 10 then cre (A*mm+p) else ann (A*mm+p)
def dq (A p : ℕ) : Op := if p < 10 then ann (A*mm+p) else cre (A*mm+p)
theorem ilt {A p} (h : A < 13) (hp : p < mm) : A*mm+p < 13*mm := by nlinarith
theorem idv {p} (A) (hp : p < mm) : (A*mm+p)/mm = A := by rw [mul_comm, Nat.mul_add_div (by omega), Nat.div_eq_of_lt hp, add_zero]
theorem imd {p} (A) (hp : p < mm) : (A*mm+p)%mm = p := by simp [Nat.mod_eq_of_lt hp]
theorem im2 (A p) : (A*mm+p)%2 = p%2 := by rw [mm, mul_left_comm]; /-> ⊢ (2 * (A * UM) + p) % 2 = p % 2 -/ omega
theorem ine {A B p q} (h : A ≠ B) (hp : p < mm) (hq : q < mm) : A*mm+p ≠ B*mm+q := fun e => h (by rw [← idv A hp, e, idv B hq])
theorem dot_cre' {M p} (h : p < M) (u v) : dot M u (cre p v) = dot M (ann p u) v := by rw [dot_comm, dot_cre h, dot_comm]
theorem car {A} (h : A < 13) : Car (13*mm) (bq A) (dq A) := by
  refine ⟨fun p q v => ?_, fun p hp u v => ?_⟩ <;> unfold bq dq
  --> p q : ℕ;  v : Vec
  --> ⊢ (if p < 10 then cre (A * mm + p) else ann (A * mm + p)) ((if q < 10 then ann (A * mm + q) else cre (A * mm + q)) v) = (if p = q then 1 else 0) • v - (if q < 10 then ann (A * mm + q) else cre (A * mm + q)) ((if p < 10 then cre (A * mm + p) else ann (A * mm + p)) v)
  · by_cases a : p < 10 <;> by_cases b : q < 10 <;> simp only [a, b, if_true, if_false]
    --> a : p < 10;  b : q < 10
    --> ⊢ (cre (A * mm + p)) ((ann (A * mm + q)) v) = (if p = q then 1 else 0) • v - (ann (A * mm + q)) ((cre (A * mm + p)) v)
    · simp [ann_cre, eq_comm (a := q)]
    --> a : p < 10;  b : ¬q < 10
    --> ⊢ (cre (A * mm + p)) ((cre (A * mm + q)) v) = (if p = q then 1 else 0) • v - (cre (A * mm + q)) ((cre (A * mm + p)) v)
    · rw [cre_cre, if_neg (by omega)]; /-> ⊢ -(cre (A * mm + q)) ((cre (A * mm + p)) v) = 0 • v - (cre (A * mm + q)) ((cre (A * mm + p)) v) -/ simp
    --> a : ¬p < 10;  b : q < 10
    --> ⊢ (ann (A * mm + p)) ((ann (A * mm + q)) v) = (if p = q then 1 else 0) • v - (ann (A * mm + q)) ((ann (A * mm + p)) v)
    · rw [ann_ann, if_neg (by omega)]; /-> ⊢ -(ann (A * mm + q)) ((ann (A * mm + p)) v) = 0 • v - (ann (A * mm + q)) ((ann (A * mm + p)) v) -/ simp
    --> a : ¬p < 10;  b : ¬q < 10
    --> ⊢ (ann (A * mm + p)) ((cre (A * mm + q)) v) = (if p = q then 1 else 0) • v - (cre (A * mm + q)) ((ann (A * mm + p)) v)
    · simp [ann_cre]
  --> p : ℕ;  hp : p < mm;  u v : Vec
  --> ⊢ ((dot (13 * mm)) ((if p < 10 then ann (A * mm + p) else cre (A * mm + p)) u)) v = ((dot (13 * mm)) u) ((if p < 10 then cre (A * mm + p) else ann (A * mm + p)) v)
  · split_ifs; /-> h✝ : p < 10  ⊢ ((dot (13 * mm)) ((ann (A * mm + p)) u)) v = ((dot (13 * mm)) u) ((cre (A * mm + p)) v) -/ exacts [(dot_cre' (ilt h hp) _ _).symm, dot_cre (ilt h hp) _ _]
def Lad (A : ℕ) (X : Op) : Prop := ∃ p < mm, X = ann (A*mm+p) ∨ X = cre (A*mm+p)
theorem Lad.ac {A B X Y} (x : Lad A X) (y : Lad B Y) (h : A ≠ B) (v) : X (Y v) = -Y (X v) := by
  obtain ⟨p, hp, x⟩ := x; obtain ⟨q, hq, y⟩ := y
  --> p : ℕ;  hp : p < mm;  x : X = ann (A * mm + p) ∨ X = cre (A * mm + p);  q : ℕ;  hq : q < mm
  --> y : Y = ann (B * mm + q) ∨ Y = cre (B * mm + q)
  have := ine h hp hq
  --> this : A * mm + p ≠ B * mm + q
  rcases x with rfl | rfl <;> rcases y with rfl | rfl
  --> ⊢ (ann (A * mm + p)) ((ann (B * mm + q)) v) = -(ann (B * mm + q)) ((ann (A * mm + p)) v)
  exacts [ann_ann .., by simp [ann_cre, this], by simp [ann_cre, this.symm], cre_cre ..]
theorem lb (A) {p} (h : p < mm) : Lad A (bq A p) := ⟨p, h, by unfold bq; /-> ⊢ (if p < 10 then cre (A * mm + p) else ann (A * mm + p)) = ann (A * mm + p) ∨ (if p < 10 then cre (A * mm + p) else ann (A * mm + p)) = cre (A * mm + p) -/ split_ifs <;> simp⟩
theorem ld (A) {p} (h : p < mm) : Lad A (dq A p) := ⟨p, h, by unfold dq; /-> ⊢ (if p < 10 then ann (A * mm + p) else cre (A * mm + p)) = ann (A * mm + p) ∨ (if p < 10 then ann (A * mm + p) else cre (A * mm + p)) = cre (A * mm + p) -/ split_ifs <;> simp⟩
theorem Lad.k4 {A B X} (x : Lad A X) (h : A ≠ B) (v) : X (K4 (dq B) v) = K4 (dq B) (X v) := by
  have k {c Z} {s : ℝ} (z : ∀ p, X (Z p v) = s • Z p (X v)) : X (Kk (dq B) c Z v) = -s • Kk (dq B) c Z (X v) := by
    rw [Kk_ap, Kk_ap, map_smul, smul_comm, map_sum, smul_sum (r := -s)]
    --> ⊢ c • ∑ x ∈ range mm, X ((dq B x) ((Z x) v)) = c • ∑ x ∈ range mm, -s • (dq B x) ((Z x) (X v))
    exact congrArg _ (sc fun p hp => by simp [x.ac (ld B hp) h, z])
  exact (k fun _ => k fun _ => k fun _ => k (s := 1) fun _ => by simp).trans (by simp only [neg_neg, one_smul]; /-> ⊢ (Kk (dq B) (1 / 4) fun x => Kk (dq B) (1 / 3) fun x_1 => Kk (dq B) (1 / 2) fun x_2 => Kk (dq B) 1 fun s => amp x x_1 x_2 s • 1) (X v) = (K4 (dq B)) (X v) -/ rfl)
def Far (B : ℕ) (X : Op) : Prop := (∀ p < mm, ∀ v, bq B p (X v) = X (bq B p v)) ∧ ∀ v, X (K4 (dq B) v) = K4 (dq B) (X v)
theorem Lad.far {A B X Y} (x : Lad A X) (y : Lad A Y) (h : A ≠ B) : Far B (X*Y) :=
  ⟨fun p hp v => by simp [(lb B hp).ac x h.symm, (lb B hp).ac y h.symm], fun v => by simp [x.k4 h, y.k4 h]⟩
theorem Far.mul {B X Y} (x : Far B X) (y : Far B Y) : Far B (X*Y) := ⟨fun p hp v => by simp [x.1 p hp, y.1 p hp], fun v => by simp [x.2, y.2]⟩
theorem la (A) {p} (h : p < mm) : Lad A (ann (A*mm+p)) := ⟨p, h, .inl rfl⟩
theorem lc (A) {p} (h : p < mm) : Lad A (cre (A*mm+p)) := ⟨p, h, .inr rfl⟩
def occ : Finset ℕ := (range (13*mm)).filter fun p => p % mm < 10
def St : ℕ → CI.Vec
  | 0 => CI.basis occ
  | k+1 => St k + K4 (dq k) (St k)
theorem vac {A} (h : A < 13) (k) (l : k ≤ A) (p) (hp : p < mm) : bq A p (St k) = 0 := by
  induction k with
  | zero =>
    --> l : 0 ≤ A  ⊢ (bq A p) (St 0) = 0
    have : A*mm+p ∈ occ ↔ p < 10 := by rw [occ, mem_filter, imd A hp]; /-> ⊢ A * mm + p ∈ range (13 * mm) ∧ p < 10 ↔ p < 10 -/ simp [ilt h hp]
    unfold bq; /-> ⊢ (if p < 10 then cre (A * mm + p) else ann (A * mm + p)) (St 0) = 0 -/ split_ifs with a <;> simp [St, ann_basis, cre_basis, this, a]
  --> ih : k ≤ A → (bq A p) (St k) = 0;  l : k + 1 ≤ A  ⊢ (bq A p) (St (k + 1)) = 0
  | succ k ih => simp [St, (lb A hp).k4 (show A ≠ k by omega), ih (by omega)]
def om (k : ℕ) (X : Op) : ℝ := dot (13*mm) (St k) (X (St k))
def Ex (A p q : ℕ) : Op := cre (A*mm+p) * ann (A*mm+q)
section
variable (H : Cid.Facts)
include H
theorem stp {k X} (h : k < 13) (x : Far k X) : om (k+1) X = Nn * om k X ∧ ∀ p < mm, ∀ q < mm, om (k+1) (Ex k p q * X) = ga p q * om k X ∧
    ∀ r < mm, ∀ s < mm, om (k+1) (cre (k*mm+p) * cre (k*mm+r) * (ann (k*mm+s) * ann (k*mm+q)) * X) = Ga p q r s * om k X := by
  have := wick H (car h) (vac h k le_rfl) (v := X (St k)) (fun p hp => by simp [x.1 p hp, vac h k le_rfl p hp]) (fun p => ann (k*mm+p)) (fun p _ => by unfold bq dq; /-> p : ℕ;  x✝ : p < mm  ⊢ ann (k * mm + p) = if p < 10 then if p < 10 then ann (k * mm + p) else cre (k * mm + p) else if p < 10 then cre (k * mm + p) else ann (k * mm + p) -/ split_ifs <;> rfl)
  rw [← x.2, ← map_add X] at this
  refine ⟨this.1, fun p hp q hq => ⟨(dot_cre' (ilt h hp) _ _).trans (this.2 p hp q hq).1, fun r hr s hs => ?_⟩⟩
  --> p : ℕ;  hp : p < mm;  q : ℕ;  hq : q < mm;  r : ℕ;  hr : r < mm;  s : ℕ;  hs : s < mm
  exact ((dot_cre' (ilt h hp) _ _).trans (dot_cre' (ilt h hr) _ _)).trans ((this.2 p hp q hq).2 r hr s hs)
theorem keep {j k X} {c : ℝ} (l : j ≤ k) (h : k ≤ 13) (x : ∀ B ≥ j, Far B X) (e : om j X = Nn^j * c) : om k X = Nn^k * c := by
  induction k, l using Nat.le_induction with
  --> h : j ≤ 13  ⊢ om j X = Nn ^ j * c
  | base => exact e
  --> ih : k ≤ 13 → om k X = Nn ^ k * c;  h : k + 1 ≤ 13  ⊢ om (k + 1) X = Nn ^ (k + 1) * c
  | succ k l ih => rw [(stp H h (x k l)).1, ih (by omega)]; /-> ⊢ Nn * (Nn ^ k * c) = Nn ^ (k + 1) * c -/ ring
theorem om0 {k} (h : k ≤ 13) : om k 1 = Nn^k * 1 :=
  keep H k.zero_le h (by simp [Far]) (by simp only [om, St]; rw [dot_basis (A := occ) (filter_subset _ _)]; /-> ⊢ 1 (basis occ) occ = Nn ^ 0 * 1 -/ simp [CI.basis])
theorem om1 {k A p q} (h : k ≤ 13) (l : A < k) (hp : p < mm) (hq : q < mm) : om k (Ex A p q) = Nn^k * (ga p q / Nn) :=
  keep H (j := A+1) l h (fun B b => (lc A hp).far (la A hq) (by omega)) (by
    --> ⊢ om (A + 1) (Ex A p q) = Nn ^ (A + 1) * (ga p q / Nn)
    have := H.2.2.1
    --> this : 0 < Nn
    rw [← mul_one (Ex ..), ((stp H (by omega) (by simp [Far])).2 p hp q hq).1, om0 H (by omega)]; field_simp; /-> ⊢ ga p q * Nn ^ A * Nn = ga p q * Nn ^ (A + 1) -/ ring)
theorem om2 {A B p q r s} (hA : A < 13) (hB : B < 13) (hp : p < mm) (hq : q < mm) (hr : r < mm) (hs : s < mm) :
    dot (13*mm) (ann (B*mm+r) (ann (A*mm+p) (St 13))) (ann (B*mm+s) (ann (A*mm+q) (St 13))) = Nn^13 * if A = B then Ga p q r s / Nn else ga p q / Nn * (ga r s / Nn) := by
  wlog l : B ≤ A generalizing A B p q r s
  --> this : ∀ {A B p q r s : ℕ}, A < 13 → B < 13 → p < mm → q < mm → r < mm → s < mm → B ≤ A → ((dot (13 * mm)) ((ann (B * mm + r)) ((ann (A * mm + p)) (St 13)))) ((ann (B * mm + s)) ((ann (A * mm + q)) (St 13))) = Nn ^ 13 * if A = B then Ga p q r s / Nn else ga p q / Nn * (ga r s / Nn)
  --> l : ¬B ≤ A
  · have := this hB hA hr hs hp hq (by omega)
    --> this : ((dot (13 * mm)) ((ann (A * mm + p)) ((ann (B * mm + r)) (St 13)))) ((ann (A * mm + q)) ((ann (B * mm + s)) (St 13))) = Nn ^ 13 * if B = A then Ga r s p q / Nn else ga r s / Nn * (ga p q / Nn)
    rw [if_neg (by omega)] at this ⊢
    --> this : … = Nn ^ 13 * (ga r s / Nn * (ga p q / Nn))  ⊢ … = Nn ^ 13 * (ga p q / Nn * (ga r s / Nn))
    rw [ann_ann, ann_ann (B*mm+s)]; simp only [map_neg, LinearMap.neg_apply, this]; /-> ⊢ - -(Nn ^ 13 * (ga r s / Nn * (ga p q / Nn))) = Nn ^ 13 * (ga p q / Nn * (ga r s / Nn)) -/ ring
  --> l : B ≤ A
  have := H.2.2.1
  --> this : 0 < Nn
  rw [← dot_cre' (ilt hB hr), ← dot_cre' (ilt hA hp)]
  --> ⊢ ((dot (13 * mm)) (St 13)) ((cre (A * mm + p)) ((cre (B * mm + r)) …)) = …
  split_ifs with e
  --> e : A = B  ⊢ … = Nn ^ 13 * (Ga p q r s / Nn)
  · subst e
    --> hB : A < 13;  l : A ≤ A
    --> ⊢ ((dot (13 * mm)) (St 13)) ((cre (A * mm + p)) ((cre (A * mm + r)) ((ann (A * mm + s)) ((ann (A * mm + q)) (St 13))))) = Nn ^ 13 * (Ga p q r s / Nn)
    refine keep H (j := A+1) (X := cre (A*mm+p) * cre (A*mm+r) * (ann (A*mm+s) * ann (A*mm+q))) hA le_rfl (fun B b => ((lc A hp).far (lc A hr) (by omega)).mul ((la A hs).far (la A hq) (by omega))) ?_
    --> ⊢ om (A + 1) (cre (A * mm + p) * cre (A * mm + r) * (ann (A * mm + s) * ann (A * mm + q))) = Nn ^ (A + 1) * (Ga p q r s / Nn)
    rw [← mul_one (_ * _ : Op), ((stp H hA (by simp [Far])).2 p hp q hq).2 r hr s hs, om0 H (by omega)]; field_simp; /-> ⊢ Ga p q r s * Nn ^ A * Nn = Ga p q r s * Nn ^ (A + 1) -/ ring
  --> e : ¬A = B  ⊢ … = Nn ^ 13 * (ga p q / Nn * (ga r s / Nn))
  rw [(la B hs).ac (la A hq) (Ne.symm e), map_neg, (lc B hr).ac (la A hq) (Ne.symm e), neg_neg]
  --> ⊢ ((dot (13 * mm)) (St 13)) ((cre (A * mm + p)) ((ann (A * mm + q)) ((cre (B * mm + r)) ((ann (B * mm + s)) (St 13))))) = …
  refine keep H (j := A+1) (X := Ex A p q * Ex B r s) hA le_rfl (fun C b => ((lc A hp).far (la A hq) (by omega)).mul ((lc B hr).far (la B hs) (by omega))) ?_
  --> ⊢ om (A + 1) (Ex A p q * Ex B r s) = Nn ^ (A + 1) * (ga p q / Nn * (ga r s / Nn))
  rw [((stp H (X := Ex B r s) hA ((lc B hr).far (la B hs) (by omega))).2 p hp q hq).1, om1 H hA.le (by omega) hr hs]; field_simp; /-> ⊢ ga p q * Nn ^ A * ga r s * Nn = ga p q * ga r s * Nn ^ (A + 1) -/ ring
theorem Gab {p q r s} (hp : p < mm) (hq : q < mm) (hr : r < mm) (hs : s < mm) : |Ga p q r s / Nn| ≤ 1 := by
  have z : 0 < 13 := by omega
  have e := om2 H z z hp hq hr hs
  --> e : ((dot (13 * mm)) ((ann (0 * mm + r)) ((ann (0 * mm + p)) (St 13)))) ((ann (0 * mm + s)) ((ann (0 * mm + q)) (St 13))) = Nn ^ 13 * if 0 = 0 then Ga p q r s / Nn else ga p q / Nn * (ga r s / Nn)
  have n (u) : 0 ≤ dot (13*mm) u u := by rw [dot_apply]; /-> ⊢ 0 ≤ ∑ A ∈ (range (13 * mm)).powerset, u A * u A -/ exact sum_nonneg fun _ _ => mul_self_nonneg _
  have l {p} (hp : p < mm) (u) : dot (13*mm) (ann (0*mm+p) u) (ann (0*mm+p) u) ≤ dot (13*mm) u u := by
    have := n (cre (0*mm+p) u)
    --> this : 0 ≤ ((dot (13 * mm)) ((cre (0 * mm + p)) u)) ((cre (0 * mm + p)) u)
    rw [dot_cre (ilt z hp), ann_cre, if_pos rfl, map_sub, dot_cre' (ilt z hp)] at this; /-> this : 0 ≤ ((dot (13 * mm)) u) u - ((dot (13 * mm)) ((ann (0 * mm + p)) u)) ((ann (0 * mm + p)) u) -/ linarith
  have a := ((l hr _).trans (l hp (St 13))).trans_eq (om0 H le_rfl)
  --> a : ((dot (13 * mm)) ((ann (0 * mm + r)) ((ann (0 * mm + p)) (St 13)))) ((ann (0 * mm + r)) ((ann (0 * mm + p)) (St 13))) ≤ Nn ^ 13 * 1
  have b := ((l hs _).trans (l hq (St 13))).trans_eq (om0 H le_rfl)
  --> b : ((dot (13 * mm)) ((ann (0 * mm + s)) ((ann (0 * mm + q)) (St 13)))) ((ann (0 * mm + s)) ((ann (0 * mm + q)) (St 13))) ≤ Nn ^ 13 * 1
  generalize ann (0*mm+r) _ = u at *; generalize ann (0*mm+s) (ann (0*mm+q) _) = v at *
  --> u : Vec;  a : ((dot (13 * mm)) u) u ≤ Nn ^ 13 * 1;  v : Vec;  b : ((dot (13 * mm)) v) v ≤ Nn ^ 13 * 1
  --> e : ((dot (13 * mm)) u) v = Nn ^ 13 * if 0 = 0 then Ga p q r s / Nn else ga p q / Nn * (ga r s / Nn)
  have c := n (u+v); have d := n (u-v)
  --> c : 0 ≤ ((dot (13 * mm)) (u + v)) (u + v);  d : 0 ≤ ((dot (13 * mm)) (u - v)) (u - v)
  simp only [map_add, map_sub, LinearMap.add_apply, LinearMap.sub_apply, dot_comm v u, if_true] at c d e
  --> c : 0 ≤ ((dot (13 * mm)) u) u + ((dot (13 * mm)) u) v + (((dot (13 * mm)) u) v + ((dot (13 * mm)) v) v)
  --> d : 0 ≤ ((dot (13 * mm)) u) u - ((dot (13 * mm)) u) v - (((dot (13 * mm)) u) v - ((dot (13 * mm)) v) v)
  --> e : ((dot (13 * mm)) u) v = Nn ^ 13 * (Ga p q r s / Nn)
  exact abs_le.2 ⟨le_of_mul_le_mul_left (by linarith) (pow_pos H.2.2.1 13), le_of_mul_le_mul_left (by linarith) (pow_pos H.2.2.1 13)⟩
end
theorem spl {R : Type} [AddCommMonoid R] (n m : ℕ) (f : ℕ → R) : ∑ p ∈ range (n*m), f p = ∑ a ∈ range n, ∑ p ∈ range m, f (a*m+p) := by
  rw [← sum_range_div_mod]; simp only [Nat.div_add_mod']
def Gr (s : ℕ) (k : ℤ) : Submodule ℝ CI.Vec where
  carrier := {v | ∀ A, v A ≠ 0 → A ⊆ range (13*mm) ∧ ∑ p ∈ A, (if p % 2 = s then 1 else 0) = k}
  zero_mem' := by simp
  add_mem' := fun {u v} a b A h => by by_cases z : u A = 0; /-> z : u A = 0  ⊢ A ⊆ range (13 * mm) ∧ (∑ p ∈ A, if p % 2 = s then 1 else 0) = k -/ exacts [b A (by simpa [z] using h), a A z]
  smul_mem' := fun c u a A h => a A (right_ne_zero_of_mul h)
theorem grd {s k v A p} (hA : A < 13) (hp : p < mm) (h : v ∈ Gr s k) : dq A p v ∈ Gr s (k + chg s p - 1) := by
  intro S n; unfold dq at n; unfold chg
  --> S : Finset ℕ;  n : (if p < 10 then ann (A * mm + p) else cre (A * mm + p)) v S ≠ 0
  --> ⊢ S ⊆ range (13 * mm) ∧ (∑ p ∈ S, if p % 2 = s then 1 else 0) = k + ↑(if p % 2 ≠ s then 1 else if p < 10 then 0 else 2) - 1
  split_ifs at n with o
  --> o : p < 10;  n : (ann (A * mm + p)) v S ≠ 0
  · rw [ann_apply] at n; split_ifs at n with i; /-> i : A * mm + p ∈ S;  n : 0 ≠ 0 -/ exact (n rfl).elim
    --> i : A * mm + p ∉ S;  n : phase (A * mm + p) S * v (insert (A * mm + p) S) ≠ 0
    obtain ⟨a, b⟩ := h _ (right_ne_zero_of_mul n)
    --> a : insert (A * mm + p) S ⊆ range (13 * mm)
    --> b : (∑ p ∈ insert (A * mm + p) S, if p % 2 = s then 1 else 0) = k
    rw [sum_insert i, im2] at b
    --> b : ((if p % 2 = s then 1 else 0) + ∑ x ∈ S, if x % 2 = s then 1 else 0) = k
    exact ⟨(subset_insert _ _).trans a, by split_ifs at b ⊢ <;> omega⟩
  --> o : ¬p < 10;  n : (cre (A * mm + p)) v S ≠ 0
  · rw [cre_apply] at n; split_ifs at n with i; swap; /-> i : A * mm + p ∉ S;  n : 0 ≠ 0 -/ exact (n rfl).elim
    --> i : A * mm + p ∈ S;  n : phase (A * mm + p) S * v (S.erase (A * mm + p)) ≠ 0
    obtain ⟨a, b⟩ := h _ (right_ne_zero_of_mul n)
    --> a : S.erase (A * mm + p) ⊆ range (13 * mm)
    --> b : (∑ p ∈ S.erase (A * mm + p), if p % 2 = s then 1 else 0) = k
    rw [← insert_erase i, sum_insert (by simp), im2]
    --> ⊢ insert (A * mm + p) (S.erase (A * mm + p)) ⊆ range (13 * mm) ∧ ((if p % 2 = s then 1 else 0) + ∑ x ∈ S.erase (A * mm + p), if x % 2 = s then 1 else 0) = …
    exact ⟨insert_subset (mem_range.2 (ilt hA hp)) a, by split_ifs <;> omega⟩
theorem St_sec (H : Cid.Facts) : St 13 ∈ sector (13*mm) (· % 2) 65 65 := by
  have g (z) (hz : z < 2) (k) (h : k ≤ 13) : St k ∈ Gr z 65 := by
    induction k with
    | zero =>
      --> h : 0 ≤ 13  ⊢ St 0 ∈ Gr z 65
      intro S n
      --> S : Finset ℕ;  n : St 0 S ≠ 0  ⊢ S ⊆ range (13 * mm) ∧ (∑ p ∈ S, if p % 2 = z then 1 else 0) = 65
      obtain rfl : S = occ := by by_contra h; /-> h : ¬S = occ  ⊢ False -/ simp [St, CI.basis, h] at n
      --> ⊢ occ ⊆ range (13 * mm) ∧ (∑ p ∈ occ, if p % 2 = z then 1 else 0) = 65
      refine ⟨filter_subset _ _, ?_⟩
      --> ⊢ (∑ p ∈ occ, if p % 2 = z then 1 else 0) = 65
      rw [occ, sum_filter, spl, sc (g := fun _ => 5)]; /-> ⊢ ∑ i ∈ range 13, 5 = 65 -/ simp
      --> ⊢ ∀ i < 13, (∑ p ∈ range mm, if (i * mm + p) % mm < 10 then if (i * mm + p) % 2 = z then 1 else 0 else 0) = 5
      intro A _
      --> A : ℕ;  a✝ : A < 13
      --> ⊢ (∑ p ∈ range mm, if (A * mm + p) % mm < 10 then if (A * mm + p) % 2 = z then 1 else 0 else 0) = 5
      rw [sc fun p hp => by rw [imd A hp, im2], ← sum_subset (range_mono H.1) fun p _ h => if_neg (by simpa using h)]
      --> ⊢ (∑ x ∈ range 10, if x < 10 then if x % 2 = z then 1 else 0 else 0) = 5
      interval_cases z <;> decide
    | succ k ih =>
      --> ih : k ≤ 13 → St k ∈ Gr z 65;  h : k + 1 ≤ 13  ⊢ St (k + 1) ∈ Gr z 65
      have ih := ih (by omega)
      --> ih : St k ∈ Gr z 65
      refine add_mem ih ?_
      --> ⊢ (K4 (dq k)) (St k) ∈ Gr z 65
      simp only [K4, K3, K2, K1, Kk_ap, map_smul, map_sum, LinearMap.smul_apply, Module.End.one_apply]
      --> ⊢ (1 / 4) • ∑ x ∈ range mm, (1 / 3) • ∑ x_1 ∈ range mm, (1 / 2) • ∑ x_2 ∈ range mm, 1 • ∑ x_3 ∈ range mm, amp x x_1 x_2 x_3 • (dq k x) ((dq k x_1) ((dq k x_2) ((dq k x_3) (St k)))) ∈ Gr z 65
      iterate 4 refine Submodule.smul_mem _ _ (sum_mem fun _ _ => ?_)
      --> x✝⁶ : x✝⁷ ∈ range mm;  x✝⁴ : x✝⁵ ∈ range mm;  x✝² : x✝³ ∈ range mm;  x✝ : x✝¹ ∈ range mm
      --> ⊢ amp x✝⁷ x✝⁵ x✝³ x✝¹ • (dq k x✝⁷) ((dq k x✝⁵) ((dq k x✝³) ((dq k x✝¹) (St k)))) ∈ Gr z 65
      rename_i p hp q hq r hr s hs
      --> p : ℕ;  hp : p ∈ range mm;  q : ℕ;  hq : q ∈ range mm;  r : ℕ;  hr : r ∈ range mm;  s : ℕ
      --> hs : s ∈ range mm  ⊢ amp p q r s • (dq k p) ((dq k q) ((dq k r) ((dq k s) (St k)))) ∈ Gr z 65
      rw [mem_range] at hp hq hr hs
      --> hp : p < mm;  hq : q < mm;  hr : r < mm;  hs : s < mm
      rcases H.2.1 p hp q hq r hr s hs with e | ⟨a, b, -⟩
      --> e : amp p q r s = 0
      · simp [e]
      --> a : chg 0 p + chg 0 q + chg 0 r + chg 0 s = 4;  b : chg 1 p + chg 1 q + chg 1 r + chg 1 s = 4
      refine Submodule.smul_mem _ _ ?_
      --> ⊢ (dq k p) ((dq k q) ((dq k r) ((dq k s) (St k)))) ∈ Gr z 65
      convert grd h hp (grd h hq (grd h hr (grd h hs ih))) using 2
      --> ⊢ 65 = 65 + ↑(chg z s) - 1 + ↑(chg z r) - 1 + ↑(chg z q) - 1 + ↑(chg z p) - 1
      interval_cases z <;> omega
  refine mem_sector.2 fun S n => ?_
  --> S : Finset ℕ;  n : St 13 S ≠ 0
  --> ⊢ S ⊆ range (13 * mm) ∧ #S = 65 + 65 ∧ #({p ∈ S | p % 2 = 0}) = 65 ∧ #({p ∈ S | p % 2 = 1}) = 65
  obtain ⟨a, b⟩ := g 0 (by omega) 13 le_rfl S n
  --> a : S ⊆ range (13 * mm);  b : (∑ p ∈ S, if p % 2 = 0 then 1 else 0) = 65
  obtain ⟨-, c⟩ := g 1 (by omega) 13 le_rfl S n
  --> c : (∑ p ∈ S, if p % 2 = 1 then 1 else 0) = 65
  have := card_filter_add_card_filter_not (s := S) (· % 2 = 0)
  --> this : #({x ∈ S | x % 2 = 0}) + #({a ∈ S | ¬a % 2 = 0}) = #S
  simp only [Nat.mod_two_not_eq_zero, sum_boole] at *
  --> b : ↑(#({x ∈ S | x % 2 = 0})) = 65;  c : ↑(#({x ∈ S | x % 2 = 1})) = 65
  --> this : #({x ∈ S | x % 2 = 0}) + #({x ∈ S | x % 2 = 1}) = #S
  exact ⟨a, by omega, by omega, by omega⟩
end Ne13
end
end

-- Module Upper
def Upper.Facts : Prop :=
  (((Numerics.«Une») = (1 : ℕ)) ∧ ((Numerics.«Uv» (0 : ℕ)) = (1 : ℝ))) ∧
  True
section
noncomputable section
namespace Ne13
open QM Numerics Finset
set_option maxHeartbeats 300000
open CI
def ob (A a : ℕ) (x : Space) : ℝ := Uo a (x - Rn A)
def so (P : ℕ) := ob (P/mm) (P%mm/2)
theorem blt {a s} (h : a < UM) (k : s < 2) : a*2+s < mm := by unfold mm; /-> ⊢ a * 2 + s < 2 * UM -/ omega
theorem so_eq (A) {a s} (h : a < UM) (k : s < 2) : so (A*mm+(a*2+s)) = ob A a := by rw [so, idv A (blt h k), imd A (blt h k)]; congr 1; /-> ⊢ (a * 2 + s) / 2 = a -/ omega
theorem spl3 (f : ℕ → ℝ) : ∑ P ∈ range (13*mm), f P = ∑ A ∈ range 13, ∑ a ∈ range UM, ∑ s ∈ range 2, f (A*mm+(a*2+s)) := by
  rw [spl]; refine sc fun A _ => ?_
  --> A : ℕ;  x✝ : A < 13
  --> ⊢ ∑ p ∈ range mm, f (A * mm + p) = ∑ a ∈ range UM, ∑ s ∈ range 2, f (A * mm + (a * 2 + s))
  rw [show range mm = range (UM*2) by rw [mm, mul_comm], spl]
theorem sim (A a) {s} (k : s < 2) : (A*mm+(a*2+s))%2 = s := by rw [im2]; /-> ⊢ (a * 2 + s) % 2 = s -/ omega
theorem red (h : Orbital → Orbital → ℝ) (X : ℕ → ℕ → ℝ) (z : ∀ A < 13, ∀ B < 13, A ≠ B → ∀ a b, h (ob A a) (ob B b) = 0) :
    ∑ P ∈ range (13*mm), ∑ Q ∈ range (13*mm), (if P%2 = Q%2 then h (so P) (so Q) else 0) * X P Q =
    ∑ A ∈ range 13, ∑ a ∈ range UM, ∑ b ∈ range UM, h (ob A a) (ob A b) * ∑ s ∈ range 2, X (A*mm+(a*2+s)) (A*mm+(b*2+s)) := by
  rw [spl3]; refine sc fun A hA => sc fun a ha => ?_
  --> A : ℕ;  hA : A < 13;  a : ℕ;  ha : a < UM
  --> ⊢ ∑ s ∈ range 2, ∑ Q ∈ range (13 * mm), (if (A * mm + (a * 2 + s)) % 2 = Q % 2 then h (so (A * mm + (a * 2 + s))) (so Q) else 0) * X (A * mm + (a * 2 + s)) Q = …
  simp only [mul_sum]; rw [sum_comm (s := range UM)]; refine sc fun s hs => ?_
  --> s : ℕ;  hs : s < 2
  --> ⊢ … = ∑ x ∈ range UM, h (ob A a) (ob A x) * X (A * mm + (a * 2 + s)) (A * mm + (x * 2 + s))
  rw [spl3, s1 A hA fun B hB n => sz fun b hb => sz fun t ht => by rw [so_eq A ha hs, so_eq B hb ht, z A hA B hB n.symm]; /-> B : ℕ;  hB : B < 13;  n : B ≠ A;  b : ℕ;  hb : b < UM;  t : ℕ;  ht : t < 2  ⊢ (if (A * mm + (a * 2 + s)) % 2 = (B * mm + (b * 2 + t)) % 2 then 0 else 0) * X (A * mm + (a * 2 + s)) (B * mm + (b * 2 + t)) = 0 -/ simp]
  --> ⊢ ∑ i ∈ range UM, ∑ i_1 ∈ range 2, (if (A * mm + (a * 2 + s)) % 2 = (A * mm + (i * 2 + i_1)) % 2 then h (so (A * mm + (a * 2 + s))) (so (A * mm + (i * 2 + i_1))) else 0) * X (A * mm + (a * 2 + s)) (A * mm + (i * 2 + i_1)) = …
  refine sc fun b hb => ?_
  --> b : ℕ;  hb : b < UM
  --> ⊢ ∑ i ∈ range 2, (if (A * mm + (a * 2 + s)) % 2 = (A * mm + (b * 2 + i)) % 2 then h (so (A * mm + (a * 2 + s))) (so (A * mm + (b * 2 + i))) else 0) * X (A * mm + (a * 2 + s)) (A * mm + (b * 2 + i)) = h (ob A a) (ob A b) * X (A * mm + (a * 2 + s)) (A * mm + (b * 2 + s))
  rw [s1 s hs fun t ht n => by rw [sim _ _ hs, sim _ _ ht, if_neg n.symm, zero_mul], sim _ _ hs, sim _ _ hs, if_pos rfl, so_eq A ha hs, so_eq A hb hs]
def cg (f g : Orbital) : ℝ := ∫ y, ∫ z, f y * g z / ‖y - z‖
def VV (y : Space) : ℝ := ∫ x, den gS x / ‖x-y‖
theorem disj (N : Nuc.Facts) {A B} (hA : A < 13) (hB : B < 13) (n : A ≠ B) (a b x) : (ob A a =ᶠ[nhds x] fun _ => 0) ∨ ob B b =ᶠ[nhds x] fun _ => 0 := by
  have k (A a) (h : rb < ‖x - Rn A‖) : ob A a =ᶠ[nhds x] fun _ => 0 :=
    ((show Continuous fun x => ‖x - Rn A‖ by fun_prop).continuousAt.eventually (eventually_gt_nhds h)).mono fun y hy => Uo_z a hy.not_gt
  --> k : ∀ (A a : ℕ), rb < ‖x - Rn A‖ → ob A a =ᶠ[nhds x] fun x => 0
  have := (N.1 A hA B hB).resolve_left n
  --> this : 5.9 ≤ DN A B
  have t := dist_triangle_left (Rn A) (Rn B) x
  --> t : dist (Rn A) (Rn B) ≤ dist x (Rn A) + dist x (Rn B)
  simp only [dist_eq_norm, DN_eq] at t
  --> t : DN A B ≤ ‖x - Rn A‖ + ‖x - Rn B‖
  by_cases h : rb < ‖x - Rn A‖
  --> h : rb < ‖x - Rn A‖
  exacts [.inl (k _ _ h), .inr (k _ _ (by linarith [rbv]))]
theorem dj (N : Nuc.Facts) {A B} (hA : A < 13) (hB : B < 13) (n : A ≠ B) (a b x) : ob A a x * ob B b x = 0 := by
  rcases disj N hA hB n a b x with h | h <;> simp [h.eq_of_nhds]
theorem cg_has {f g} (hf : Rapid f) (hg : Rapid g) : Has (volume.prod volume) (fun p : Space × Space => f p.1 * g p.2 / ‖p.1-p.2‖) (cg f g) :=
  ⟨Electrostatics.integrable hf hg, integral_prod _ (Electrostatics.integrable hf hg)⟩
theorem cg_sh (f g : Orbital) (c) : cg (fun x => f (x-c)) (fun x => g (x-c)) = cg f g := by
  rw [cg, cg, ← integral_add_right_eq_self _ c]; congr 1; ext y; rw [← integral_add_right_eq_self _ c]; /-> y : Space  ⊢ ∫ (x : Space), f (y + c - c) * g (x + c - c) / ‖y + c - (x + c)‖ ∂volume = ∫ (z : Space), f y * g z / ‖y - z‖ -/ simp
theorem pair_e (O : OrbU.Facts) (K : Kin.Facts) (H : Pot.Facts) (N : Nuc.Facts) {A B} (hA : A < 13) (hB : B < 13) (n : A ≠ B) :
    ∑ a ∈ range UM, ∑ b ∈ range UM, ∑ c ∈ range UM, ∑ d ∈ range UM, gS c d * gS a b * cg (ob B c * ob B d) (ob A a * ob A b) ≤ 10 * VV (Rn B - Rn A) + 1/10^5 := by
  have r (A a b) : Rapid (ob A a * ob A b) := by change Rapid fun x => Uo a (x-_) * Uo b (x-_); /-> ⊢ Rapid fun x => Uo a (x - Rn A) * Uo b (x - Rn A) -/ fun_prop
  have h := (Has.sum UM fun a _ => Has.sum UM fun b _ => Has.sum UM fun c _ => Has.sum UM fun d _ => (cg_has (r B c d) (r A a b)).mul (gS c d * gS a b)).to
    (g := fun p => den gS (p.2 - Rn A) * (den gS (p.1 - Rn B) / ‖p.1-p.2‖)) (fun p => by
      --> p : Space × Space
      --> ⊢ ∑ i ∈ range UM, ∑ i_1 ∈ range UM, ∑ i_2 ∈ range UM, ∑ i_3 ∈ range UM, gS i_2 i_3 * gS i i_1 * ((ob B i_2 * ob B i_3) p.1 * (ob A i * ob A i_1) p.2 / ‖p.1 - p.2‖) = den gS (p.2 - Rn A) * (den gS (p.1 - Rn B) / ‖p.1 - p.2‖)
      simp only [den, sum_mul]; simp only [sum_div, mul_sum, Pi.mul_apply, ob]; sring) rfl
  --> h : Has (volume.prod volume) (fun p => den gS (p.2 - Rn A) * (den gS (p.1 - Rn B) / ‖p.1 - p.2‖)) (∑ i ∈ range UM, ∑ i_1 ∈ range UM, ∑ i_2 ∈ range UM, ∑ i_3 ∈ range UM, gS i_2 i_3 * gS i i_1 * cg (ob B i_2 * ob B i_3) (ob A i * ob A i_1))
  have k := (Has.mk (h.i.integral_prod_right.comp_add_right (Rn A)) ((integral_add_right_eq_self (fun y => ∫ x, den gS (y - Rn A) * (den gS (x - Rn B) / ‖x-y‖)) _).trans ((integral_prod_symm _ h.i).symm.trans h.e))).to
    (g := fun x => den gS x * VV (x - (Rn B - Rn A))) (fun x => by
      --> x : Space
      --> ⊢ ∫ (x_1 : Space), den gS ((x_1, x + Rn A).2 - Rn A) * (den gS ((x_1, x + Rn A).1 - Rn B) / ‖(x_1, x + Rn A).1 - (x_1, x + Rn A).2‖) = den gS x * VV (x - (Rn B - Rn A))
      simp only [integral_const_mul, add_sub_cancel_right, VV]; rw [← integral_add_right_eq_self _ (Rn B)]
      --> ⊢ den gS x * ∫ (x_1 : Space), den gS (x_1 + Rn B - Rn B) / ‖x_1 + Rn B - (x + Rn A)‖ ∂volume = den gS x * ∫ (x_1 : Space), den gS x_1 / ‖x_1 - (x - (Rn B - Rn A))‖
      simp only [add_sub_cancel_right, show ∀ y, y + Rn B - (x + Rn A) = y - (x - (Rn B - Rn A)) from fun y => by abel]) rfl
  --> k : Has volume (fun x => den gS x * VV (x - (Rn B - Rn A))) (∑ i ∈ range UM, ∑ i_1 ∈ range UM, ∑ i_2 ∈ range UM, ∑ i_3 ∈ range UM, gS i_2 i_3 * gS i i_1 * cg (ob B i_2 * ob B i_3) (ob A i * ob A i_1))
  have v (y) : Has volume (fun x => den gS x / ‖x-y‖) (VV y) := .of (by fun_prop)
  have := den_b O (c := gS) (f := fun x => VV (x - (Rn B - Rn A)) - 10/‖x - (Rn B - Rn A)‖) ((k.sub ((v (Rn B - Rn A)).mul 10)).to (fun x => by ring) rfl)
    fun x hx => newt O K H (by rw [sub_sub_eq_add_sub]; /-> x : Space;  hx : ‖x‖ < rb  ⊢ rb + 1 / 1000 ≤ ‖x + Rn A - Rn B‖ -/ exact apart N hA hB n (by simpa))
  --> this : |∑ i ∈ range UM, ∑ i_1 ∈ range UM, ∑ i_2 ∈ range UM, ∑ i_3 ∈ range UM, gS i_2 i_3 * gS i i_1 * cg (ob B i_2 * ob B i_3) (ob A i * ob A i_1) - 10 * VV (Rn B - Rn A)| ≤ 2 / 10 ^ 7 * ∑ a ∈ range UM, ∑ b ∈ range UM, |gS a b|
  linarith [(abs_le.1 this).2, H.2.2.1]
def vn (y : Space) : ℝ := -(nuclei.map fun n => n.1 / ‖y - n.2‖).sum
theorem one_e (O : OrbU.Facts) (K : Kin.Facts) {A} (hA : A < 13) : ∑ a ∈ range UM, ∑ b ∈ range UM, gS a b * form₁ vn (ob A a) (ob A b) =
    ∑ a ∈ range UM, ∑ b ∈ range UM, gS a b * hU a b - ∑ B ∈ (range 13).erase A, 10 * VV (Rn B - Rn A) := by
  have v (a b y) : Has volume (fun x => Uo a x * Uo b x / ‖x-y‖) _ := .of (by fun_prop)
  --> v : ∀ (a b : ℕ) (y : Space), Has volume (fun x => Uo a x * Uo b x / ‖x - y‖) (∫ (x : Space), Uo a x * Uo b x / ‖x - y‖)
  have e (y) : VV y = _ := ((Has.sum UM fun a _ => Has.sum UM fun b _ => (v a b y).mul (gS a b)).to (fun x => by simp only [den, sum_div, mul_div_assoc]) rfl).e
  --> e : ∀ (y : Space), VV y = ∑ i ∈ range UM, ∑ i_1 ∈ range UM, gS i i_1 * ∫ (x : Space), Uo i x * Uo i_1 x / ‖x - y‖
  simp only [e, mul_sum, sum_comm (s := (range 13).erase A) (t := range UM), ← sum_sub_distrib]
  --> ⊢ … = ∑ x ∈ range UM, ∑ x_1 ∈ range UM, (gS x x_1 * hU x x_1 - ∑ x_2 ∈ (range 13).erase A, 10 * (gS x x_1 * ∫ (x_3 : Space), Uo x x_3 * Uo x_1 x_3 / ‖x_3 - (Rn x_2 - Rn A)‖))
  refine sc fun a ha => sc fun b hb => ?_
  --> a : ℕ;  ha : a < UM;  b : ℕ;  hb : b < UM
  --> ⊢ gS a b * form₁ vn (ob A a) (ob A b) = gS a b * hU a b - ∑ x ∈ (range 13).erase A, 10 * (gS a b * ∫ (x_1 : Space), Uo a x_1 * Uo b x_1 / ‖x_1 - (Rn x - Rn A)‖)
  rw [form₁, ← integral_add_right_eq_self _ (Rn A), (((Uone O K ha hb).sub (Has.fs ((range 13).erase A) fun B _ => (v a b (Rn B - Rn A)).mul 10)).to (fun x => ?_) rfl).e]
  --> ⊢ gS a b * (hU a b - ∑ i ∈ (range 13).erase A, 10 * ∫ (x : Space), Uo a x * Uo b x / ‖x - (Rn i - Rn A)‖) = …
  · simp only [mul_sub, mul_sum, mul_left_comm]
  --> x : Space
  --> ⊢ ∑ k, pd (unit k) (Uo a) x * pd (unit k) (Uo b) x / 2 - 10 * (Uo a x * Uo b x * (1 / ‖x‖)) - ∑ i ∈ (range 13).erase A, 10 * (Uo a x * Uo b x / ‖x - (Rn i - Rn A)‖) = ∑ k, pd (unit k) (ob A a) (x + Rn A) * pd (unit k) (ob A b) (x + Rn A) / 2 + vn (x + Rn A) * (ob A a (x + Rn A) * ob A b (x + Rn A))
  rw [vn, nuc_sum, ← add_sum_erase _ _ (mem_range.2 hA)]; unfold ob
  --> ⊢ … = ∑ k, pd (unit k) (fun x => Uo a (x - Rn A)) (x + Rn A) * pd (unit k) (fun x => Uo b (x - Rn A)) (x + Rn A) / 2 + -(10 / ‖x + Rn A - Rn A‖ + ∑ x_1 ∈ (range 13).erase A, 10 / ‖x + Rn A - Rn x_1‖) * (Uo a (x + Rn A - Rn A) * Uo b (x + Rn A - Rn A))
  simp only [pd_translate, add_sub_cancel_right, sub_sub_eq_add_sub, div_eq_mul_inv, ← mul_sum]; /-> ⊢ ∑ x_1, pd (unit x_1) (Uo a) x * pd (unit x_1) (Uo b) x * 2⁻¹ - 10 * (Uo a x * Uo b x * (1 * ‖x‖⁻¹)) - 10 * (Uo a x * Uo b x * ∑ i ∈ (range 13).erase A, ‖x + Rn A - Rn i‖⁻¹) = ∑ x_1, pd (unit x_1) (Uo a) x * pd (unit x_1) (Uo b) x * 2⁻¹ + -(10 * ‖x‖⁻¹ + 10 * ∑ i ∈ (range 13).erase A, ‖x + Rn A - Rn i‖⁻¹) * (Uo a x * Uo b x) -/ ring
theorem upper (T : Two.Facts) (O : OrbU.Facts) (K : Kin.Facts) (H : Pot.Facts) (N : Nuc.Facts) (C : Cid.Facts) (U : Upper.Facts) : quantity ≤ 13 * Eup + 0.001 := by
  have ix (P) (h : P < 13*mm) : P/mm < 13 ∧ P%mm/2 < UM := ⟨Nat.div_lt_of_lt_mul (by omega), by
    --> P : ℕ;  h : P < 13 * mm  ⊢ P % mm / 2 < UM
    have := Nat.mod_lt P (show 0 < mm by omega); have : mm = 2*UM := rfl; omega⟩
  have S : CI.SpinOrbitals (13*mm) (· % 2) so := by
    refine ⟨fun P h => by have := Utrial O K (ix P h).2; unfold so ob; fun_prop, fun P hP Q hQ e => ?_⟩
    --> P : ℕ;  hP : P < 13 * mm;  Q : ℕ;  hQ : Q < 13 * mm;  e : P % 2 = Q % 2
    --> ⊢ ∫ (y : Space), so P y * so Q y = if P = Q then 1 else 0
    by_cases n : P/mm = Q/mm
    --> n : P / mm = Q / mm
    · simp only [so, ob, n]; rw [integral_sub_right_eq_self (fun x => Uo _ x * Uo _ x), Uon O (ix P hP).2 (ix Q hQ).2]
      --> ⊢ (if P % mm / 2 = Q % mm / 2 then 1 else 0) = if P = Q then 1 else 0
      refine if_congr ⟨fun h => ?_, by rintro rfl; rfl⟩ rfl rfl
      --> h : P % mm / 2 = Q % mm / 2  ⊢ P = Q
      have a := Nat.div_add_mod' P mm; have b := Nat.div_add_mod' Q mm
      --> a : P / mm * mm + P % mm = P;  b : Q / mm * mm + Q % mm = Q
      rw [n] at a; /-> a : Q / mm * mm + P % mm = P -/ omega
    --> n : ¬P / mm = Q / mm
    · rw [if_neg (by rintro rfl; exact n rfl)]; /-> ⊢ ∫ (y : Space), so P y * so Q y = 0 -/ simp only [so, dj N (ix P hP).1 (ix Q hQ).1 n, integral_zero]
  have s := St_sec C
  --> s : St 13 ∈ sector (13 * mm) (fun x => x % 2) 65 65
  have n0 : dot (13*mm) (St 13) (St 13) = Nn^13 := (om0 C le_rfl).trans (mul_one _)
  have n := (overlap_wave (N := 130) S rfl s s).trans n0
  --> n : ∫ (x : Config 130), wave 130 65 (13 * mm) (fun x => x % 2) so (St 13) x * wave 130 65 (13 * mm) (fun x => x % 2) so (St 13) x = Nn ^ 13
  simp only [← sq] at n
  --> n : ∫ (x : Config 130), wave 130 65 (13 * mm) (fun x => x % 2) so (St 13) x ^ 2 = Nn ^ 13
  have p := pow_pos C.2.2.1 13
  --> p : 0 < Nn ^ 13
  refine (regular_molecule 130 65 nuclei).groundEnergy_le ((smoothable_pauli 65).admits (trial_wave (v := St 13) S) pauli_wave) (by rwa [n]) ?_
  --> ⊢ (molecule 130 65 nuclei).energy (wave 130 65 (13 * mm) (fun x => x % 2) so (St 13)) ≤ (13 * Eup + 1e-3) * ∫ (x : Config 130), wave 130 65 (13 * mm) (fun x => x % 2) so (St 13) x ^ 2
  rw [n, ← form_self, element_wave (elements_molecule 130 65 nuclei) S rfl s s]
  --> ⊢ element (13 * mm) (fun x => x % 2) (nuclearRepulsion nuclei) (fun p q => form₁ (fun y => -(List.map (fun n => n.1 / ‖y - n.2‖) nuclei).sum) (so p) (so q)) (fun p q r s => ∫ (y : Space) (z : Space), (so p * so q) y * (so r * so s) z / ‖y - z‖) (St 13) (St 13) ≤ (13 * Eup + 1e-3) * Nn ^ 13
  change element _ _ _ (fun p q => form₁ vn (so p) (so q)) (fun p q r s => cg (so p * so q) (so r * so s)) _ _ ≤ _
  --> ⊢ element (13 * mm) (fun x => x % 2) (nuclearRepulsion nuclei) (fun p q => form₁ vn (so p) (so q)) (fun p q r s => cg (so p * so q) (so r * so s)) (St 13) (St 13) ≤ (13 * Eup + 1e-3) * Nn ^ 13
  rw [element, n0, NR_eq, red (form₁ vn) _ fun A hA B hB n a b => integral_eq_zero_of_ae (.of_forall fun x => by
    --> A : ℕ;  hA : A < 13;  B : ℕ;  hB : B < 13;  n : A ≠ B;  a b : ℕ;  x : Space
    --> ⊢ (fun x => ∑ k, pd (unit k) (ob A a) x * pd (unit k) (ob B b) x / 2 + vn x * (ob A a x * ob B b x)) x = 0 x
    rcases disj N hA hB n a b x with h | h <;> simp [pd, h.fderiv_eq, h.eq_of_nhds])]
  let J := fun A B => ∑ a ∈ range UM, ∑ b ∈ range UM, ∑ c ∈ range UM, ∑ d ∈ range UM, (if B = A then GS c d a b else gS c d * gS a b) * cg (ob B c * ob B d) (ob A a * ob A b)
  have e2 : ∑ p ∈ range (13*mm), ∑ q ∈ range (13*mm), ∑ r ∈ range (13*mm), ∑ s ∈ range (13*mm), (if p%2 = q%2 ∧ r%2 = s%2 then cg (so p * so q) (so r * so s) else 0) * dot (13*mm) (ann r (ann p (St 13))) (ann s (ann q (St 13))) =
      Nn^13 * ∑ A ∈ range 13, ∑ B ∈ range 13, J A B := by
    have i (P Q : Prop) [Decidable P] [Decidable Q] (x : ℝ) : (if P ∧ Q then x else 0) = if Q then (if P then x else 0) else 0 := by by_cases P <;> simp [*]
    simp only [i]
    --> ⊢ ∑ x ∈ range (13 * mm), ∑ x_1 ∈ range (13 * mm), ∑ x_2 ∈ range (13 * mm), ∑ x_3 ∈ range (13 * mm), (if x_2 % 2 = x_3 % 2 then if x % 2 = x_1 % 2 then cg (so x * so x_1) (so x_2 * so x_3) else 0 else 0) * ((dot (13 * mm)) ((ann x_2) ((ann x) (St 13)))) ((ann x_3) ((ann x_1) (St 13))) = …
    rw [sc fun p _ => sc fun q _ => red (fun f g => if p%2 = q%2 then cg (so p * so q) (f*g) else 0) _ fun A hA B hB n a b => by simp only [cg, Pi.mul_apply, dj N hA hB n]; /-> p : ℕ;  x✝¹ : p < 13 * mm;  q : ℕ;  x✝ : q < 13 * mm;  A : ℕ;  hA : A < 13;  B : ℕ;  hB : B < 13;  n : A ≠ B;  a b : ℕ  ⊢ (if p % 2 = q % 2 then ∫ (y : Space) (z : Space), so p y * so q y * 0 / ‖y - z‖ else 0) = 0 -/ simp]
    --> ⊢ ∑ i ∈ range (13 * mm), ∑ i_1 ∈ range (13 * mm), ∑ A ∈ range 13, ∑ a ∈ range UM, ∑ b ∈ range UM, (if i % 2 = i_1 % 2 then cg (so i * so i_1) (ob A a * ob A b) else 0) * ∑ s ∈ range 2, ((dot (13 * mm)) ((ann (A * mm + (a * 2 + s))) ((ann i) (St 13)))) ((ann (A * mm + (b * 2 + s))) ((ann i_1) (St 13))) = …
    simp only [sum_comm (s := range (13*mm)) (t := range 13), sum_comm (s := range (13*mm)) (t := range UM)]
    --> ⊢ ∑ x ∈ range 13, ∑ x_1 ∈ range UM, ∑ y ∈ range UM, ∑ x_2 ∈ range (13 * mm), ∑ x_3 ∈ range (13 * mm), (if x_2 % 2 = x_3 % 2 then cg (so x_2 * so x_3) (ob x x_1 * ob x y) else 0) * ∑ s ∈ range 2, ((dot (13 * mm)) ((ann (x * mm + (x_1 * 2 + s))) ((ann x_2) (St 13)))) ((ann (x * mm + (y * 2 + s))) ((ann x_3) (St 13))) = …
    rw [mul_sum]; refine sc fun A hA => ?_
    --> A : ℕ;  hA : A < 13
    --> ⊢ ∑ x ∈ range UM, ∑ y ∈ range UM, ∑ x_1 ∈ range (13 * mm), ∑ x_2 ∈ range (13 * mm), (if x_1 % 2 = x_2 % 2 then cg (so x_1 * so x_2) (ob A x * ob A y) else 0) * ∑ s ∈ range 2, ((dot (13 * mm)) ((ann (A * mm + (x * 2 + s))) ((ann x_1) (St 13)))) ((ann (A * mm + (y * 2 + s))) ((ann x_2) (St 13))) = Nn ^ 13 * ∑ B ∈ range 13, J A B
    rw [sc fun a _ => sc fun b _ => red (fun f g => cg (f*g) (ob A a * ob A b)) _ fun A hA B hB n a b => by simp only [cg, Pi.mul_apply, dj N hA hB n]; /-> hA✝ : A✝ < 13;  x✝¹ : a✝ < UM;  x✝ : b✝ < UM;  B : ℕ;  hB : B < 13;  n : A ≠ B;  a b : ℕ  ⊢ ∫ (y : Space) (z : Space), 0 * (ob A✝ a✝ z * ob A✝ b✝ z) / ‖y - z‖ = 0 -/ simp]
    --> ⊢ ∑ i ∈ range UM, ∑ i_1 ∈ range UM, ∑ A_1 ∈ range 13, ∑ a ∈ range UM, ∑ b ∈ range UM, cg (ob A_1 a * ob A_1 b) (ob A i * ob A i_1) * ∑ s ∈ range 2, ∑ s_1 ∈ range 2, ((dot (13 * mm)) ((ann (A * mm + (i * 2 + s_1))) ((ann (A_1 * mm + (a * 2 + s))) (St 13)))) ((ann (A * mm + (i_1 * 2 + s_1))) ((ann (A_1 * mm + (b * 2 + s))) (St 13))) = Nn ^ 13 * ∑ B ∈ range 13, J A B
    simp only [sum_comm (s := range UM) (t := range 13), J, mul_sum _ _ (Nn^13)]
    refine sc fun B hB => sc fun a ha => sc fun b hb => sc fun c hc => sc fun d hd => ?_
    --> B : ℕ;  hB : B < 13;  a : ℕ;  ha : a < UM;  b : ℕ;  hb : b < UM;  c : ℕ;  hc : c < UM;  d : ℕ
    --> hd : d < UM
    --> ⊢ cg (ob B c * ob B d) (ob A a * ob A b) * ∑ s ∈ range 2, ∑ s_1 ∈ range 2, ((dot (13 * mm)) ((ann (A * mm + (a * 2 + s_1))) ((ann (B * mm + (c * 2 + s))) (St 13)))) ((ann (A * mm + (b * 2 + s_1))) ((ann (B * mm + (d * 2 + s))) (St 13))) = Nn ^ 13 * ((if B = A then GS c d a b else gS c d * gS a b) * cg (ob B c * ob B d) (ob A a * ob A b))
    rw [sc fun s hs => sc fun t ht => om2 C hB hA (blt hc hs) (blt hd hs) (blt ha ht) (blt hb ht)]
    --> ⊢ (… * ∑ i ∈ range 2, ∑ i_1 ∈ range 2, Nn ^ 13 * if B = A then Ga (c * 2 + i) (d * 2 + i) (a * 2 + i_1) (b * 2 + i_1) / Nn else ga (c * 2 + i) (d * 2 + i) / Nn * (ga (a * 2 + i_1) (b * 2 + i_1) / Nn)) = …
    simp only [GS, gS, sum_range_succ, sum_range_zero]; split_ifs <;> ring
  rw [e2, sc (n := 13) (g := fun A => Nn^13 * ∑ a ∈ range UM, ∑ b ∈ range UM, gS a b * form₁ vn (ob A a) (ob A b)), ← mul_sum]
  swap
  --> ⊢ ∀ i < 13, ∑ a ∈ range UM, ∑ b ∈ range UM, form₁ vn (ob i a) (ob i b) * ∑ s ∈ range 2, ((dot (13 * mm)) ((ann (i * mm + (a * 2 + s))) (St 13))) ((ann (i * mm + (b * 2 + s))) (St 13)) = Nn ^ 13 * ∑ a ∈ range UM, ∑ b ∈ range UM, gS a b * form₁ vn (ob i a) (ob i b)
  · intro A hA; simp only [mul_sum _ _ (Nn^13)]; refine sc fun a ha => sc fun b hb => ?_
    --> A : ℕ;  hA : A < 13;  a : ℕ;  ha : a < UM;  b : ℕ;  hb : b < UM
    --> ⊢ form₁ vn (ob A a) (ob A b) * ∑ s ∈ range 2, ((dot (13 * mm)) ((ann (A * mm + (a * 2 + s))) (St 13))) ((ann (A * mm + (b * 2 + s))) (St 13)) = Nn ^ 13 * (gS a b * form₁ vn (ob A a) (ob A b))
    rw [sc fun s hs => (dot_cre' (ilt hA (blt ha hs)) _ _).symm.trans (om1 C le_rfl hA (blt ha hs) (blt hb hs)), ← mul_sum, gS]; /-> ⊢ form₁ vn (ob A a) (ob A b) * (Nn ^ 13 * ∑ i ∈ range 2, ga (a * 2 + i) (b * 2 + i) / Nn) = Nn ^ 13 * ((∑ s ∈ range 2, ga (a * 2 + s) (b * 2 + s) / Nn) * form₁ vn (ob A a) (ob A b)) -/ ring
  --> ⊢ NR * Nn ^ 13 + Nn ^ 13 * ∑ i ∈ range 13, ∑ a ∈ range UM, ∑ b ∈ range UM, gS a b * form₁ vn (ob i a) (ob i b) + (Nn ^ 13 * ∑ A ∈ range 13, ∑ B ∈ range 13, J A B) / 2 ≤ (13 * Eup + 1e-3) * Nn ^ 13
  have per (A) (hA : A < 13) : ∑ a ∈ range UM, ∑ b ∈ range UM, gS a b * form₁ vn (ob A a) (ob A b) + (∑ B ∈ range 13, J A B)/2 + 50 * ∑ B ∈ range 13, 1/DN A B ≤ Eup + 72/10^6 := by
    rw [one_e O K hA, ← add_sum_erase _ _ (mem_range.2 hA), ← add_sum_erase _ _ (mem_range.2 hA), show DN A A = 0 by simp [DN], div_zero]
    --> ⊢ ∑ a ∈ range UM, ∑ b ∈ range UM, gS a b * hU a b - ∑ B ∈ (range 13).erase A, 10 * VV (Rn B - Rn A) + (J A A + ∑ x ∈ (range 13).erase A, J A x) / 2 + 50 * (0 + ∑ x ∈ (range 13).erase A, 1 / DN A x) ≤ Eup + 72 / 10 ^ 6
    have a : J A A ≤ ∑ a ∈ range UM, ∑ b ∈ range UM, ∑ c ∈ range UM, ∑ d ∈ range UM, eterm (Ug a b c d) a b c d := by
      simp only [J, if_true]; rw [sum_comm_cycle]; refine sl fun a ha => ?_
      --> a : ℕ;  ha : a < UM
      --> ⊢ ∑ x ∈ range UM, ∑ y ∈ range UM, ∑ x_1 ∈ range UM, GS a x_1 x y * cg (ob A a * ob A x_1) (ob A x * ob A y) ≤ …
      rw [sum_comm_cycle]; refine sl fun b hb => sl fun c hc => sl fun d hd => ?_
      --> b : ℕ;  hb : b < UM;  c : ℕ;  hc : c < UM;  d : ℕ;  hd : d < UM
      --> ⊢ GS a b c d * cg (ob A a * ob A b) (ob A c * ob A d) ≤ eterm (Ug a b c d) a b c d
      have : cg (ob A a * ob A b) (ob A c * ob A d) = Ug a b c d := by
        refine (cg_sh (fun x => Uo a x * Uo b x) (fun x => Uo c x * Uo d x) _).trans ((cg_has (by fun_prop) (by fun_prop)).e.symm.trans ((Utwo O T ha hb hc hd).to (fun p => ?_) rfl).e)
        --> p : Space × Space
        --> ⊢ Uo a p.1 * Uo b p.1 * (Uo c p.2 * Uo d p.2) * ker Une Uv (p.1 - p.2) = Uo a p.1 * Uo b p.1 * (Uo c p.2 * Uo d p.2) / ‖p.1 - p.2‖
        simp [ker, pv, U.1.1, U.1.2, div_eq_mul_inv]
      rw [this, mul_comm, eterm]; split_ifs with h
      swap; /-> h : ¬|Ug a b c d| < tiny  ⊢ Ug a b c d * GS a b c d ≤ Ug a b c d * GS a b c d -/ rfl
      --> h : |Ug a b c d| < tiny  ⊢ Ug a b c d * GS a b c d ≤ tiny * 4
      have g : |GS a b c d| ≤ _ := sab fun s hs => sab fun t ht => Gab C (blt ha hs) (blt hb hs) (blt hc ht) (blt hd ht)
      --> g : |GS a b c d| ≤ ↑2 * (↑2 * 1)
      exact ((le_abs_self _).trans_eq (abs_mul _ _)).trans (mul_le_mul h.le (g.trans (by norm_num)) (abs_nonneg _) ((abs_nonneg _).trans h.le))
    have b : ∑ B ∈ (range 13).erase A, (J A B + 100 * (1/DN A B)) ≤ ∑ B ∈ (range 13).erase A, (20 * VV (Rn B - Rn A) + 12/10^6) := sum_le_sum fun B h => by
      --> B : ℕ;  h : B ∈ (range 13).erase A
      --> ⊢ J A B + 100 * (1 / DN A B) ≤ 20 * VV (Rn B - Rn A) + 12 / 10 ^ 6
      simp only [mem_erase, mem_range] at h
      --> h : B ≠ A ∧ B < 13
      have x := pair_e O K H N hA h.2 h.1.symm
      --> x : ∑ a ∈ range UM, ∑ b ∈ range UM, ∑ c ∈ range UM, ∑ d ∈ range UM, gS c d * gS a b * cg (ob B c * ob B d) (ob A a * ob A b) ≤ 10 * VV (Rn B - Rn A) + 1 / 10 ^ 5
      have y := (abs_le.1 (newt O K H (apart N h.2 hA h.1 (x := Rn B) (by simpa using rb0)))).1
      --> y : -(2 / 10 ^ 7) ≤ (∫ (x : Space), den gS x / ‖x - (Rn B - Rn A)‖) - 10 / ‖Rn B - Rn A‖
      rw [← VV, norm_sub_rev, DN_eq, div_eq_mul_one_div 10] at y
      --> y : -(2 / 10 ^ 7) ≤ VV (Rn B - Rn A) - 10 * (1 / DN A B)
      simp only [J, if_neg h.1]; /-> ⊢ ∑ x ∈ range UM, ∑ x_1 ∈ range UM, ∑ x_2 ∈ range UM, ∑ x_3 ∈ range UM, gS x_2 x_3 * gS x x_1 * cg (ob B x_2 * ob B x_3) (ob A x * ob A x_1) + 100 * (1 / DN A B) ≤ 20 * VV (Rn B - Rn A) + 12 / 10 ^ 6 -/ linarith
    simp only [sum_add_distrib, ← mul_sum, sum_const, card_erase_of_mem (mem_range.2 hA), card_range, nsmul_eq_mul] at b ⊢
    --> b : ∑ x ∈ (range 13).erase A, J A x + 100 * ∑ i ∈ (range 13).erase A, 1 / DN A i ≤ 20 * ∑ i ∈ (range 13).erase A, VV (Rn i - Rn A) + ↑(13 - 1) * (12 / 10 ^ 6)
    --> ⊢ … - 10 * ∑ i ∈ (range 13).erase A, VV (Rn i - Rn A) + … + … ≤ Eup + 72 / 10 ^ 6
    rw [Eup]; push_cast at b; /-> b : … ≤ … + 12 * (12 / 10 ^ 6)  ⊢ … ≤ ∑ a ∈ range UM, ∑ b ∈ range UM, gS a b * hU a b + (∑ a ∈ range UM, ∑ b ∈ range UM, ∑ c ∈ range UM, ∑ d ∈ range UM, eterm (Ug a b c d) a b c d) / 2 + 72 / 10 ^ 6 -/ linarith
  have t (n) : 50 * ∑ A ∈ range n, ∑ B ∈ range n, 1/DN A B = ∑ A ∈ range n, ∑ B ∈ range A, 100 * (1/DN A B) := by
    induction n with
    --> n : ∫ (x : Config 130), wave 130 65 (13 * mm) (fun x => x % 2) so (St 13) x ^ 2 = Nn ^ 13
    --> ⊢ 50 * ∑ A ∈ range 0, ∑ B ∈ range 0, 1 / DN A B = ∑ A ∈ range 0, ∑ B ∈ range A, 100 * (1 / DN A B)
    | zero => simp
    | succ n ih =>
      --> ih : 50 * ∑ A ∈ range n, ∑ B ∈ range n, 1 / DN A B = ∑ A ∈ range n, ∑ B ∈ range A, 100 * (1 / DN A B)
      --> ⊢ 50 * ∑ A ∈ range (n + 1), ∑ B ∈ range (n + 1), 1 / DN A B = ∑ A ∈ range (n + 1), ∑ B ∈ range A, 100 * (1 / DN A B)
      have this (a : ℕ) : DN a n = DN n a := by rw [← DN_eq, norm_sub_rev, DN_eq]
      rw [sum_range_succ (fun A => ∑ B ∈ range A, _), ← ih]
      --> ⊢ … = 50 * ∑ A ∈ range n, ∑ B ∈ range n, 1 / DN A B + ∑ B ∈ range n, 100 * (1 / DN n B)
      simp only [sum_range_succ, sum_add_distrib, this, ← mul_sum, show DN n n = 0 by simp [DN]]; /-> ⊢ 50 * (∑ x ∈ range n, ∑ B ∈ range n, 1 / DN x B + ∑ B ∈ range n, 1 / DN n B + (∑ B ∈ range n, 1 / DN n B + 1 / 0)) = 50 * ∑ x ∈ range n, ∑ B ∈ range n, 1 / DN x B + 100 * ∑ B ∈ range n, 1 / DN n B -/ ring
  have f := sl per
  --> f : ∑ i ∈ range 13, (∑ a ∈ range UM, ∑ b ∈ range UM, gS a b * form₁ vn (ob i a) (ob i b) + (∑ B ∈ range 13, J i B) / 2 + 50 * ∑ B ∈ range 13, 1 / DN i B) ≤ ∑ i ∈ range 13, (Eup + 72 / 10 ^ 6)
  rw [sum_add_distrib, sum_add_distrib, ← mul_sum, ← sum_div, show 50 * _ = NR from (t 13).trans (by unfold NR; push_cast; sring), sum_const, card_range, nsmul_eq_mul] at f
  --> f : ∑ x ∈ range 13, ∑ a ∈ range UM, ∑ b ∈ range UM, gS a b * form₁ vn (ob x a) (ob x b) + (∑ i ∈ range 13, ∑ B ∈ range 13, J i B) / 2 + NR ≤ ↑13 * (Eup + 72 / 10 ^ 6)
  push_cast at f; /-> f : … ≤ 13 * (Eup + 72 / 10 ^ 6) -/ linarith [mul_le_mul_of_nonneg_left f p.le]
end Ne13
end
end

-- Module Last
def Last.Facts : Prop :=
  ((-(1686.0879 : ℝ)) ≤ ((Numerics.«Cq» - ((13 : ℝ) * Numerics.«Eat»)))) ∧
  (((((13 : ℝ) * Numerics.«Eup») + (0.001 : ℝ))) < (-(1674.1319 : ℝ))) ∧
  True
section

end

-- Module Main
theorem Facts.Two (h : _root_.Facts) : Two.Facts :=
  ⟨h.1, trivial⟩
theorem Facts.Nuc (h : _root_.Facts) : Nuc.Facts :=
  ⟨h.2.1, trivial⟩
theorem Facts.OrbL (h : _root_.Facts) : OrbL.Facts :=
  ⟨h.2.2.1, h.2.2.2.1, h.2.2.2.2.1, h.2.2.2.2.2.1, h.2.2.2.2.2.2.1, h.2.2.2.2.2.2.2.1, trivial⟩
theorem Facts.One (h : _root_.Facts) : One.Facts :=
  ⟨h.2.2.2.2.2.2.2.2.1, h.2.2.2.2.2.2.2.2.2.1, h.2.2.2.2.2.2.2.2.2.2.1, trivial⟩
theorem Facts.Geo (h : _root_.Facts) : Geo.Facts :=
  ⟨h.2.2.2.2.2.2.2.2.2.2.2.1, h.2.2.2.2.2.2.2.2.2.2.2.2.1, h.2.2.2.2.2.2.2.2.2.2.2.2.2.1, h.2.2.2.2.2.2.2.2.2.2.2.2.2.2.1, h.2.2.2.2.2.2.2.2.2.2.2.2.2.2.2.1, h.2.2.2.2.2.2.2.2.2.2.2.2.2.2.2.2.1, trivial⟩
theorem Facts.Chan (h : _root_.Facts) : Chan.Facts := …  -- left out, as it's much like another proof
theorem Facts.Sos (h : _root_.Facts) : Sos.Facts := …  -- left out, as it's much like another proof
theorem Facts.Baz (h : _root_.Facts) : Baz.Facts := …  -- left out, as it's much like another proof
theorem Facts.OrbU (h : _root_.Facts) : OrbU.Facts :=
  ⟨h.2.2.2.2.2.2.2.2.2.2.2.2.2.2.2.2.2.2.2.2.2.2.2.2.2.2.1, h.2.2.2.2.2.2.2.2.2.2.2.2.2.2.2.2.2.2.2.2.2.2.2.2.2.2.2.1, h.2.2.2.2.2.2.2.2.2.2.2.2.2.2.2.2.2.2.2.2.2.2.2.2.2.2.2.2.1, h.2.2.2.2.2.2.2.2.2.2.2.2.2.2.2.2.2.2.2.2.2.2.2.2.2.2.2.2.2.1, h.2.2.2.2.2.2.2.2.2.2.2.2.2.2.2.2.2.2.2.2.2.2.2.2.2.2.2.2.2.2.1, h.2.2.2.2.2.2.2.2.2.2.2.2.2.2.2.2.2.2.2.2.2.2.2.2.2.2.2.2.2.2.2.1, trivial⟩
theorem Facts.Kin (h : _root_.Facts) : Kin.Facts :=
  ⟨h.2.2.2.2.2.2.2.2.2.2.2.2.2.2.2.2.2.2.2.2.2.2.2.2.2.2.2.2.2.2.2.2.1, trivial⟩
theorem Facts.Cid (h : _root_.Facts) : Cid.Facts := …  -- left out, as it's much like another proof
theorem Facts.Pot (h : _root_.Facts) : Pot.Facts := …  -- left out, as it's much like another proof
theorem Facts.Upper (h : _root_.Facts) : Upper.Facts :=
  ⟨h.2.2.2.2.2.2.2.2.2.2.2.2.2.2.2.2.2.2.2.2.2.2.2.2.2.2.2.2.2.2.2.2.2.2.2.2.2.2.2.1, trivial⟩
theorem Facts.Last (h : _root_.Facts) : Last.Facts :=
  ⟨h.2.2.2.2.2.2.2.2.2.2.2.2.2.2.2.2.2.2.2.2.2.2.2.2.2.2.2.2.2.2.2.2.2.2.2.2.2.2.2.2.1, h.2.2.2.2.2.2.2.2.2.2.2.2.2.2.2.2.2.2.2.2.2.2.2.2.2.2.2.2.2.2.2.2.2.2.2.2.2.2.2.2.2.1, trivial⟩
section
theorem main : Facts → Claim (-1686.0879) ∧ ¬Claim (-1674.1319) := fun h =>
  ⟨le_trans h.Last.1 (Ne13.lower h.Two h.OrbL h.One h.Chan h.Sos h.Baz h.Geo h.Nuc),
   not_le.2 (lt_of_le_of_lt (Ne13.upper h.Two h.OrbU h.Kin h.Pot h.Nuc h.Cid h.Upper) h.Last.2.1)⟩
end
```
